# The two-dimensional Wigner crystal: a lower bound proved in Lean

## Problem

I want rigorous lower and upper bounds on the ground-state energy of the two-dimensional electron gas at a density low enough that it forms a Wigner crystal, in hartree per electron. There is one electron for each 60° rhombus of side 76.18 bohr, so the Wigner–Seitz radius is 40 bohr. You may not assume that the electrons form a lattice. The electrons are nonrelativistic, have spin 1/2 and repel as 1/r, and a rigid, uniform positive background makes the system neutral. The energy includes the background's own. The n² electrons move in a plane, and the background covers n × n cells of it, in the limit of large n.

## Result

The exact value is at least -0.024748146.

## The claim in Lean 4

```lean
import Mathlib

open MeasureTheory

abbrev Space := EuclideanSpace ℝ (Fin 2)

/-- `ψ` is a normalised state of `N` electrons, of which the first `up` have spin up. -/
def IsState (N up : ℕ) (ψ : (Fin N → Space) → ℝ) : Prop :=
  ContDiff ℝ (⊤ : ℕ∞) ψ ∧ HasCompactSupport ψ ∧
    (∀ i j : Fin N, i ≠ j → (i.val < up ↔ j.val < up) → ∀ x, ψ (x ∘ Equiv.swap i j) = -ψ x) ∧
    ∫ x, ψ x ^ 2 = 1

noncomputable def kinetic {N : ℕ} (ψ : (Fin N → Space) → ℝ) : ℝ :=
  1 / 2 * ∫ x, ∑ i, ∑ k, fderiv ℝ ψ x (Pi.single i (EuclideanSpace.single k 1)) ^ 2

/-- The mean energy of `ψ`, if particles at `x` have the potential energy `V x`. -/
noncomputable def energy {N : ℕ} (V ψ : (Fin N → Space) → ℝ) : ℝ :=
  kinetic ψ + ∫ x, V x * ψ x ^ 2

/-- The edges of a cell, which has one electron and a unit of uniform positive charge. -/
noncomputable def edge : Fin 2 → Space :=
  ![!₂[76.18, 0], !₂[38.09, 38.09 * √3]]

/-- The electric potential at `r` of the positive charge in `n` cells along each edge. -/
noncomputable def background (n : ℕ) (r : Space) : ℝ :=
  ∫ t in Set.Icc (0 : Fin 2 → ℝ) (fun _ => n), 1 / ‖r - ∑ k, t k • edge k‖

/-- The Coulomb energy of electrons at `x` and of that positive charge. -/
noncomputable def coulomb {N : ℕ} (n : ℕ) (x : Fin N → Space) : ℝ :=
  (∑ i, ∑ j ∈ Finset.Iio i, 1 / ‖x i - x j‖) - (∑ i, background n (x i)) +
    (∫ t in Set.Icc (0 : Fin 2 → ℝ) (fun _ => n), background n (∑ k, t k • edge k)) / 2

/-- At every large enough size, every state's energy per electron is at least `bound`. -/
def Claim (bound : ℝ) : Prop :=
  ∀ᶠ n : ℕ in Filter.atTop, ∀ ψ, IsState (n ^ 2) (n ^ 2 / 2) ψ →
    n ^ 2 * bound ≤ energy (coulomb n) ψ
```

## Numerical facts

These assertions were checked in ball arithmetic. The proof assumes them, as the proposition `Facts` about exact real numbers, with their definitions in the namespace `Numerics`. A body of `...` stands for an array in the certificate.

```python
# ===== atoms =====

# ---- Atoms: the variables of our polynomials ----
# An atom depends on some roots. Root 0 is the background, and roots 1 to 7 are distinct electrons.
# The place 2 a + t stands for the derivative d/dx + (-1)^t i d/dy at the root a.

# Two numbers in one.
def couple(a: Nat, b: Nat) -> Nat:
    return 2 ** a * (2 * b + 1) - 1

def couple_left(n: Nat) -> Nat:
    return 0 if n % 2 == 0 else couple_left(n // 2) + 1

def couple_right(n: Nat) -> Nat:
    return n // 2 if n % 2 == 0 else couple_right(n // 2)

# A move f adds its octal digit number a to the root a. If it is odd, it also conjugates.
def root_image(f: Nat, a: Nat) -> Nat:
    return a if a == 0 or 7 < a else (a + f // 8 ** a) % 8

def root_move(a: Nat, b: Nat) -> Nat:
    return (b + 7 * a) % 8 * 8 ** a

# A jet is a sorted list of places: either 0, or 16 tail + head + 1.
def jet_insert(p: Nat, l: Nat) -> Nat:
    return 16 * l + p + 1 if l == 0 or p <= (l - 1) % 16 else 16 * jet_insert(p, (l - 1) // 16) + (l - 1) % 16 + 1

def jet_image(f: Nat, l: Nat) -> Nat:
    return 0 if l == 0 else jet_insert(
        2 * root_image(f, (l - 1) % 16 // 2) + ((l - 1) % 16 + f) % 2, jet_image(f, (l - 1) // 16))

def jet_reach(l: Nat) -> Nat:
    return 0 if l == 0 else max((l - 1) % 16 // 2, jet_reach((l - 1) // 16))

# An atom has a kind, three roots, a name and a jet l. The kinds are:
#   0        the number with the index l, of which the first is 1
#   1        the named kernel's Laplacian to the power l, at the origin
#   2        the number of electrons, less l
#   3        the named kernel between the roots a and b, with l = couple(p, q) for p and q derivatives of the two signs
#   4        a derivative of hbar times the logarithm of the wave function
#   5, 6, 7  a derivative of the real part of the named mark, of that mark, or of its conjugate
def atom_code(kind: Nat, a: Nat, b: Nat, c: Nat, name: Nat, l: Nat) -> Nat:
    return kind + 8 * a + 64 * b + 512 * c + 4096 * name + 268435456 * l

def atom_kind(x: Nat) -> Nat:
    return x % 8

def atom_a(x: Nat) -> Nat:
    return x // 8 % 8

def atom_b(x: Nat) -> Nat:
    return x // 64 % 8

def atom_c(x: Nat) -> Nat:
    return x // 512 % 8

def atom_name(x: Nat) -> Nat:
    return x // 4096 % 65536

def atom_jet(x: Nat) -> Nat:
    return x // 268435456

def atom_up(x: Nat) -> Nat:
    return couple_left(atom_jet(x))

def atom_down(x: Nat) -> Nat:
    return couple_right(atom_jet(x))

# The highest root of an atom.
def atom_reach(x: Nat) -> Nat:
    return max(max(atom_a(x), atom_b(x)), 0 if atom_kind(x) < 4 else max(atom_c(x), jet_reach(atom_jet(x))))

# Constants have the rank 0, and a mark is defined by atoms of lower rank.
def atom_rank(x: Nat) -> Nat:
    return 0 if atom_kind(x) < 2 else 1 if atom_kind(x) < 5 else atom_name(x) + 2

# Any kernel between two roots is a multiple of an atom in a normal form.
def bond_atom(a: Nat, b: Nat, name: Nat, p: Nat, q: Nat) -> Nat:
    return atom_code(1, 0, 0, 0, name, p) if a == b and a != 0 else atom_code(3, min(a, b), max(a, b), 0, name, couple(p, q))

def bond_factor(a: Nat, b: Nat, p: Nat, q: Nat) -> Real:
    return (1 if p == q else 0) if a == b and a != 0 else (-1) ** (p + q) if b < a else 1

# The image of an atom under a move is a multiple of an atom. So is its derivative at a place.
def atom_image(f: Nat, x: Nat) -> Nat:
    kind = atom_kind(x)
    a = root_image(f, atom_a(x))
    b = root_image(f, atom_b(x))
    return x if kind < 3 else (
        bond_atom(a, b, atom_name(x), atom_up(x), atom_down(x)) if f % 2 == 0 else
        bond_atom(a, b, atom_name(x), atom_down(x), atom_up(x))) if kind == 3 else atom_code(
        kind if kind < 6 or f % 2 == 0 else 13 - kind, a, b, root_image(f, atom_c(x)), atom_name(x), jet_image(f, atom_jet(x)))

def atom_image_factor(f: Nat, x: Nat) -> Real:
    return bond_factor(root_image(f, atom_a(x)), root_image(f, atom_b(x)), atom_up(x), atom_down(x)) if atom_kind(x) == 3 else 1

def atom_deriv(p: Nat, x: Nat) -> Nat:
    return x if atom_kind(x) < 3 else atom_code(
        atom_kind(x), atom_a(x), atom_b(x), atom_c(x), atom_name(x),
        couple(atom_up(x) + (p + 1) % 2, atom_down(x) + p % 2) if atom_kind(x) == 3 else jet_insert(p, atom_jet(x)))

def atom_deriv_factor(p: Nat, x: Nat) -> Real:
    return 0 if atom_kind(x) < 3 or atom_kind(x) == 4 and atom_jet(x) == 0 else (
        real(1 if atom_a(x) == p // 2 else 0) - (1 if atom_b(x) == p // 2 else 0)) if atom_kind(x) == 3 else 1


# ===== nodes =====

# needs: atoms
# ---- Long lists of data ----
# To compress well, they are stored end to end, and each number as its difference from one of the last sixteen. Its tag says from which,
# and how many bytes the difference takes. The lowest bit of those is its sign.
def packed_count() -> Nat: ...
def packed_first(name: Nat) -> Nat: ...
def packed_tag(i: Nat) -> Nat: ...
def packed_byte(j: Nat) -> Nat: ...

@table(packed_count())
def packed_start(i: Nat) -> Nat:
    return 0 if i == 0 else packed_start(i - 1) + packed_tag(i - 1) % 16

@table(packed_count())
def packed_value(i: Nat) -> Nat:
    x = sum(packed_byte(packed_start(i) + k) * 256 ** k for k in range(packed_tag(i) % 16))
    return x // 2 if i == 0 else packed_value(i - 1 - packed_tag(i) // 16) + x // 2 - x % 2 * x

def packed(name: Nat, i: Nat) -> Nat:
    return packed_value(packed_first(name) + i)

# ---- Expressions, and the terms that they expand to ----
# A node has a kind and two fields, a and b. The kinds are:
#   0, 1   a / b, and its negative           3   the image of the node a under the move b      5   the sum of the nodes a and b
#   2      the atom a                        4   its derivative at the place b                 6   their product
# The data list the nodes that we use, sorted by three fields: 8 times the height of the tree plus the kind, a, and b.
def node_count() -> Nat: ...

@table(node_count(), 3)
def node_listed(n: Nat, field: Nat) -> Nat:
    return packed(0 + field, n)

# Every other expression also has a number, which is far too large to compute with.
def node_kind(n: Nat) -> Nat:
    return (node_listed(n, 0) if n < node_count() else n - node_count()) % 8

def node_a(n: Nat) -> Nat:
    return node_listed(n, 1) if n < node_count() else couple_left((n - node_count()) // 8)

def node_b(n: Nat) -> Nat:
    return node_listed(n, 2) if n < node_count() else couple_right((n - node_count()) // 8)

# The expansion of a node has `size` terms, each a coefficient times `width` atoms. Like terms are not collected.
@table(node_count())
def node_width(n: Nat) -> Nat:
    kind = node_kind(n)
    a = node_a(n)
    b = node_b(n)
    return (kind // 2 if kind < 3 or n <= a else node_width(a) if kind < 5 or n <= b else
            max(node_width(a), node_width(b)) if kind == 5 else node_width(a) + node_width(b))

@table(node_count())
def node_size(n: Nat) -> Nat:
    kind = node_kind(n)
    a = node_a(n)
    b = node_b(n)
    return (1 if kind < 3 or n <= a else node_size(a) if kind == 3 else node_size(a) * node_width(a) if kind == 4 or n <= b else
            node_size(a) + node_size(b) if kind == 5 else node_size(a) * node_size(b))

def term_atom(n: Nat, t: Nat, i: Nat) -> Nat:
    kind = node_kind(n)
    a = node_a(n)
    b = node_b(n)
    return (0 if node_width(n) <= i else a if kind < 3 or n <= a else
            atom_image(b, term_atom(a, t, i)) if kind == 3 else
            (atom_deriv(b, term_atom(a, t // node_width(a), i)) if i == t % node_width(a) else
             term_atom(a, t // node_width(a), i)) if kind == 4 or n <= b else
            (term_atom(a, t, i) if t < node_size(a) else term_atom(b, t - node_size(a), i)) if kind == 5 else
            term_atom(a, t // node_size(b), i) if i < node_width(a) else term_atom(b, t % node_size(b), i - node_width(a)))

def term_factor(f: Nat, n: Nat, t: Nat) -> Real:
    return prod(atom_image_factor(f, term_atom(n, t, i)) for i in range(node_width(n)))

def term_coeff(n: Nat, t: Nat) -> Real:
    kind = node_kind(n)
    a = node_a(n)
    b = node_b(n)
    return (a / b if kind == 0 else -(a / b) if kind == 1 else 1 if kind == 2 or n <= a else
            term_coeff(a, t) * term_factor(b, a, t) if kind == 3 else
            term_coeff(a, t // node_width(a)) * atom_deriv_factor(b, term_atom(a, t // node_width(a), t % node_width(a)))
            if kind == 4 or n <= b else
            (term_coeff(a, t) if t < node_size(a) else term_coeff(b, t - node_size(a))) if kind == 5 else
            term_coeff(a, t // node_size(b)) * term_coeff(b, t % node_size(b)))

# The terms of an identity cancel. In identity 0, each may first be moved by one of the symmetries, which permute the roots.
# The first 2 n! symmetries should be those of the roots up to n.
def identity_count() -> Nat: ...
def identity_node(k: Nat) -> Nat: ...
def ledger_symmetries() -> Nat: ...
def ledger_symmetry(j: Nat) -> Nat: ...

assert all(root_image(ledger_symmetry(j), a) != root_image(ledger_symmetry(j), b)
           for j in range(ledger_symmetries()) for a in range(8) for b in range(a))

# ---- Hints, about which the proof knows nothing ----
def node_search(rank: Nat, a: Nat, b: Nat, first: Nat, count: Nat) -> Nat:
    n = first + count // 2
    return first if count < 2 else node_search(rank, a, b, first, count // 2) if rank < node_listed(n, 0) or rank == node_listed(n, 0) and (
        a < node_listed(n, 1) or a == node_listed(n, 1) and b < node_listed(n, 2)) else node_search(rank, a, b, n, count - count // 2)

def node_guess(kind: Nat, a: Nat, b: Nat) -> Nat:
    height = 0 if kind < 3 else node_listed(a if kind < 5 else max(a, b), 0) // 8 + 1
    return node_search(8 * height + kind, a, b, 0, node_count())

# The ledger has a page for each identity, which lists its terms, and is sorted by a hash.
@table(identity_count() + 1)
def ledger_start(k: Nat) -> Nat:
    return 0 if k == 0 else ledger_start(k - 1) + node_size(identity_node(k - 1))

ledger_length = ledger_start(identity_count())
ledger_depth = sum(1 if 2 ** level < ledger_length else 0 for level in range(32))

@table(ledger_length)
def ledger_page(i: Nat) -> Nat:
    return 0 if i == 0 else ledger_page(i - 1) + (1 if ledger_start(ledger_page(i - 1) + 1) <= i else 0)

def ledger_stir(x: Nat) -> Nat:
    return (x % 2147483647 + 1234567891) * (x % 2147483629 + 987654321)

def ledger_hash(x: Nat) -> Nat:
    return ledger_stir(ledger_stir(ledger_stir(x))) // 64

# The least hash of the images of a term, with the symmetry that gives it in the last byte.
def term_hash(k: Nat, t: Nat) -> Nat:
    width = node_width(identity_node(k))
    @table(width)
    def atom(i: Nat) -> Nat:
        return term_atom(identity_node(k), t, i)
    moves = 1 if k != 0 else 2 * prod(
        1 if sum(atom_reach(atom(i)) - (a + 1) for i in range(width)) == 0 else a + 2 for a in range(4))
    @table(moves)
    def key(j: Nat) -> Nat:
        return sum(0 if atom(i) == 0 else ledger_hash(atom_image(ledger_symmetry(j), atom(i))) for i in range(width)) // 256 * 256 + j
    return sum(key(j) if sum(1 if key(i) < key(j) else 0 for i in range(moves)) == 0 else 0 for j in range(moves))

@table(ledger_length)
def ledger_key(i: Nat) -> Nat:
    k = ledger_page(i)
    t = i - ledger_start(k)
    return 0 if term_coeff(identity_node(k), t) == 0 else term_hash(k, t)

def ledger_before(i: Nat, j: Nat) -> Nat:
    return 1 if ledger_key(i) <= ledger_key(j) or ledger_page(i) < ledger_page(j) else 0

# Merge sort. An entry holds an item, and how many of the items up to it came from the left half of its run.
@table(ledger_depth + 1, ledger_length)
def ledger_merge(level: Nat, p: Nat) -> Nat:
    half = 2 ** (level - 1)
    first = p - p % (2 * half)
    taken = 0 if p == 0 or p == first else ledger_merge(level, p - 1) % 4294967296
    other = p + half - taken
    left = p if level == 0 else ledger_merge(level - 1, first + taken) // 4294967296
    right = left if level == 0 or min(ledger_length, first + 2 * half) <= other else ledger_merge(level - 1, other) // 4294967296
    return left * 4294967296 + taken + 1 if taken < half and ledger_before(left, right) == 1 else right * 4294967296 + taken

def ledger_sorted(p: Nat) -> Nat:
    return ledger_merge(ledger_depth, p) // 4294967296

# The term of identity k that comes at the position p.
def ledger_term(k: Nat, p: Nat) -> Nat:
    return ledger_sorted(ledger_start(k) + p) - ledger_start(k)

# ---- The check of the identities ----
def ledger_move(k: Nat, t: Nat) -> Nat:
    j = ledger_key(ledger_start(k) + t) % 256
    return ledger_symmetry(j) if k == 0 and j < ledger_symmetries() else 0

def ledger_coeff(k: Nat, t: Nat) -> Real:
    return term_coeff(identity_node(k), t) * term_factor(ledger_move(k, t), identity_node(k), t)

@table(ledger_length)
def ledger_amount(i: Nat) -> Real:
    return ledger_coeff(ledger_page(i), i - ledger_start(ledger_page(i)))

@table(ledger_length + 1)
def ledger_total(i: Nat) -> Real:
    return 0 if i == 0 else ledger_total(i - 1) + ledger_amount(ledger_sorted(i - 1))

# The sum of the coefficients before the position p.
def ledger_balance(k: Nat, p: Nat) -> Real:
    return 0 if p == 0 else ledger_total(ledger_start(k) + p)

# This increases with the position, so no term is counted twice.
def ledger_rank(k: Nat, t: Nat) -> Real:
    return real(ledger_key(ledger_start(k) + t)) * 4294967296 + t

# It is 1 if the terms s and t, once moved, have the same atoms.
def ledger_alike(k: Nat, s: Nat, t: Nat) -> Nat:
    width = node_width(identity_node(k))
    @table(width)
    def x(i: Nat) -> Nat:
        return atom_image(ledger_move(k, s), term_atom(identity_node(k), s, i))
    @table(width)
    def y(i: Nat) -> Nat:
        return atom_image(ledger_move(k, t), term_atom(identity_node(k), t, i))
    return 1 if all(sum(1 if x(i) == x(j) else 0 for j in range(width)) <= sum(1 if x(i) == y(j) else 0 for j in range(width))
                    for i in range(width)) else 0

# The balance must return to zero before the atoms change.
def ledger_sound(k: Nat, p: Nat) -> Nat:
    size = node_size(identity_node(k))
    t = ledger_term(k, p)
    return 1 if (t < size and (p + 1 == size or ledger_rank(k, t) < ledger_rank(k, ledger_term(k, p + 1)))
                 and ledger_balance(k, p + 1) == ledger_balance(k, p) + ledger_coeff(k, t)
                 and (ledger_balance(k, p + 1) == 0 or p + 1 != size and ledger_alike(k, t, ledger_term(k, p + 1)) == 1)) else 0

assert all(ledger_sound(k + 1, p) == 1 for k in range(identity_count() - 1) for p in range(node_size(identity_node(k + 1))))
assert all(ledger_sound(0, p) == 1 for p in range(node_size(identity_node(0))))

# The node with this kind and these fields.
def node_find(kind: Nat, a: Nat, b: Nat) -> Nat:
    n = node_guess(kind, a, b)
    return n if node_kind(n) == kind and node_a(n) == a and node_b(n) == b and (kind < 3 or a < n) and (kind < 5 or b < n) else (
        node_count() + 8 * couple(a, b) + kind)


# ===== formulas =====

# needs: nodes
# ---- A language for formulas. Names with a capital letter stand for nodes. ----
def Ratio(a: Nat, b: Nat) -> Nat:
    return node_find(0, a, b)

def Atom(x: Nat) -> Nat:
    return node_find(2, x, 0)

Nought = Ratio(0, 1)
Unity = Ratio(1, 1)

def Plus(x: Nat, y: Nat) -> Nat:
    return y if x == Nought else x if y == Nought else node_find(5, x, y)

def Times(x: Nat, y: Nat) -> Nat:
    return x if x == Nought or y == Unity else y if y == Nought or x == Unity else node_find(6, x, y)

def Negative(x: Nat) -> Nat:
    return Times(node_find(1, 1, 1), x)

def Minus(x: Nat, y: Nat) -> Nat:
    return Plus(x, Negative(y))

def Multiple(n: Nat, x: Nat) -> Nat:
    return Times(Ratio(n, 1), x)

def Image(x: Nat, f: Nat) -> Nat:
    return x if x == Nought or f == 0 else node_find(3, x, f)

def Conjugate(x: Nat) -> Nat:
    return Image(x, 1)

def RealPart(x: Nat) -> Nat:
    return Times(Ratio(1, 2), Plus(x, Conjugate(x)))

# The roots 1 and 2 become a and b.
def Between(x: Nat, a: Nat, b: Nat) -> Nat:
    return Image(x, root_move(1, a) + root_move(2, b))

def Derivative(x: Nat, a: Nat, t: Nat) -> Nat:
    return Nought if x == Nought or a == 0 else node_find(4, x, 2 * a + t % 2)

# These return x if its atoms are of a low enough reach or rank, and otherwise 0.
def Within(x: Nat, reach: Nat) -> Nat:
    return x if all(atom_reach(term_atom(x, t, i)) <= reach for t in range(node_size(x)) for i in range(node_width(x))) else Nought

def Ranked(x: Nat, rank: Nat) -> Nat:
    return x if all(atom_rank(term_atom(x, t, i)) <= rank for t in range(node_size(x)) for i in range(node_width(x))) else Nought

def Number(i: Nat) -> Nat:
    return Atom(atom_code(0, 0, 0, 0, 0, i))

def Others(n: Nat) -> Nat:
    return Atom(atom_code(2, 0, 0, 0, 0, n))

# Which numbers are the coupling, kappa, the bound for each electron, and hbar.
def gas_number(i: Nat) -> Nat: ...

def Planck(x: Nat) -> Nat:
    return Times(Number(gas_number(3)), x)

def Drift(a: Nat, t: Nat) -> Nat:
    return Atom(atom_code(4, 0, 0, 0, 0, 2 * a + t % 2 + 1))

# Let c = 1 / sqrt(1 + r^2). The modes with the seed s are c^(s/2), c^(s/2 + 2), and so on: mode a + 2 is minus the Laplacian of mode a.
# For s = 2, mode a has the Fourier transform 2 pi k^(a-1) exp(-k). A kernel is the sum, over i < length, of the number with
# the index start + i times the mode low + i.
def kernel_seed(k: Nat) -> Nat: ...
def kernel_low(k: Nat) -> Nat: ...
def kernel_length(k: Nat) -> Nat: ...
def kernel_start(k: Nat) -> Nat: ...

def Bond(k: Nat, p: Nat, q: Nat) -> Nat:
    return Atom(atom_code(3, 1, 2, 0, k, couple(p, q)))

# A matrix has two entries for each row and column. It is a wave matrix if its kind is 2, and otherwise local.
def matrix_count() -> Nat: ...
def matrix_kind(m: Nat) -> Nat: ...
def matrix_size(m: Nat) -> Nat: ...
def matrix_start(m: Nat) -> Nat: ...
def entry_node(e: Nat) -> Nat: ...

def entry_index(m: Nat, a: Nat, b: Nat, t: Nat) -> Nat:
    return matrix_start(m) + (a * matrix_size(m) + b) * 2 + t

def Entry(m: Nat, a: Nat, b: Nat, t: Nat) -> Nat:
    return entry_node(entry_index(m, a, b, t))

# Vectors of nodes.
def vector_node(v: Nat, a: Nat) -> Nat: ...

# A form is the sum of u(a) (M(a, b, 0) conj v(b) + M(a, b, 1) w(b)), with the matrix M moved to the roots i and j.
def FormTerm(m: Nat, i: Nat, j: Nat, u: Nat, v: Nat, w: Nat, a: Nat, b: Nat) -> Nat:
    return Nought if vector_node(u, a) == Nought or vector_node(v, b) == Nought and vector_node(w, b) == Nought else Times(vector_node(u, a), Plus(
        Times(Between(Entry(m, a, b, 0), i, j), Conjugate(vector_node(v, b))), Times(Between(Entry(m, a, b, 1), i, j), vector_node(w, b))))

def FormTerms(m: Nat, i: Nat, j: Nat, u: Nat, v: Nat, w: Nat, first: Nat, count: Nat) -> Nat:
    return Nought if count == 0 else FormTerm(m, i, j, u, v, w, first // matrix_size(m), first % matrix_size(m)) if count == 1 else (
        Plus(FormTerms(m, i, j, u, v, w, first, count // 2), FormTerms(m, i, j, u, v, w, first + count // 2, count - count // 2)))

# The form between the vectors u and v. They may have twins, which come `twin` places later. Then it is the mean of the forms
# between their sums, and between i times their differences.
def Form(m: Nat, twin: Nat, i: Nat, j: Nat, u: Nat, v: Nat) -> Nat:
    count = matrix_size(m) * matrix_size(m)
    return Plus(FormTerms(m, i, j, u, v, v + twin, 0, count), Nought if twin == 0 else FormTerms(m, i, j, u + twin, v + twin, v, 0, count))

def Square(m: Nat, twin: Nat, v: Nat) -> Nat:
    return Form(m, twin, 1, 2, v, v)


# ===== rules =====

# needs: formulas
# ---- The derivation ----
# A step says something about the average of a node over the choice of the roots above a level. According to its sort, that average
#   3  vanishes      2  vanishes in the ground state      1  has a nonnegative real part      0  has one in the mean.
# Each rule below gives a node of which this is true. If its conditions fail, it gives 0.
def step_count() -> Nat: ...
def step_node(s: Nat) -> Nat: ...
def step_sort(s: Nat) -> Nat: ...
def step_level(s: Nat) -> Nat: ...
def step_rule(s: Nat) -> Nat: ...
def step_arg(s: Nat, i: Nat) -> Nat: ...

# The node of the step t, if that comes before s and says enough.
def Given(s: Nat, t: Nat, sort: Nat, level: Nat) -> Nat:
    return step_node(t) if t < s and level <= step_level(t) and (step_sort(t) == sort or step_sort(t) == 3 or sort == 0) else Nought

# The move f, if it permutes the roots, and those up to the level among themselves.
def root_permutation(f: Nat, level: Nat) -> Nat:
    return f if all(root_image(f, a) != root_image(f, b) for a in range(8) for b in range(a)) and all(
        root_image(f, a) <= level for a in range(level + 1)) else 0

# In a sum over all charges, the first root above the level stands for all the other electrons.
def Share(level: Nat, a: Nat, x: Nat) -> Nat:
    return Times(Others(level), x) if level < a else x

# ---- Marks ----
# A mark of kind 0 is its own part, plus the sum of its body over one more electron.
# If x is the real part of the former, one of kind 1 is exp(x), and any other is 1 / (1 + x).
def mark_kind(m: Nat) -> Nat: ...
def mark_arity(m: Nat) -> Nat: ...
def mark_own(m: Nat) -> Nat: ...
def mark_body(m: Nat) -> Nat: ...

def Own(m: Nat) -> Nat:
    return Within(Ranked(mark_own(m), m + 1), mark_arity(m))

def Body(m: Nat) -> Nat:
    return Within(Ranked(mark_body(m), m + 1), mark_arity(m) + 1)

def Mark(kind: Nat, m: Nat) -> Nat:
    n = mark_arity(m)
    return Atom(atom_code(kind, 1 if 1 <= n else 0, 2 if 2 <= n else 0, 3 if 3 <= n else 0, m, 0))

def Neighbours(m: Nat, level: Nat, count: Nat) -> Nat:
    a = count - 1
    return Nought if count == 0 else Plus(Neighbours(m, level, count - 1), Share(
        level, a, Image(Body(m), root_move(mark_arity(m) + 1, a)) if mark_arity(m) < a else Nought))

def Expansion(m: Nat, level: Nat) -> Nat:
    return Plus(Own(m), Neighbours(m, level, level + 2))

def Definition(s: Nat, level: Nat, m: Nat, x: Nat, t: Nat) -> Nat:
    return (Nought if not (m < 65536 and mark_arity(m) <= min(level, 3)) else
            (Minus(Mark(6, m), Expansion(m, level)) if x == 0 else Minus(Mark(5, m), RealPart(Expansion(m, level)))) if mark_kind(m) == 0 else
            Minus(Derivative(Mark(5, m), x % 8, t), Times(Mark(5, m), Derivative(RealPart(Own(m)), x % 8, t))) if mark_kind(m) == 1 else
            Minus(Times(Mark(5, m), Plus(Unity, RealPart(Own(m)))), Unity) if Given(s, x, 1, mark_arity(m)) == Own(m) else Nought)

# ---- Waves ----
# The form of a wave matrix, summed over all pairs of charges. The root a carries the vector v + a.
def WaveField(m: Nat, twin: Nat, v: Nat, a: Nat, level: Nat, count: Nat) -> Nat:
    b = count - 1
    return Nought if count == 0 else Plus(WaveField(m, twin, v, a, level, count - 1), Share(level, b, Form(m, twin, a, b, v + a, v + b)))

def WaveEnergy(m: Nat, twin: Nat, v: Nat, level: Nat, count: Nat) -> Nat:
    a = count - 1
    return Nought if count == 0 else Plus(WaveEnergy(m, twin, v, level, count - 1), Share(
        level, a, WaveField(m, twin, v, a, max(level, a), max(level, a) + 2)))

def vectors_carried(level: Nat, size: Nat, v: Nat) -> Nat:
    return 1 if all(all(Within(vector_node(v + a, i), max(level, a)) == vector_node(v + a, i) for a in range(level + 2)) and
                    vector_node(v + (level + 2), i) == Image(vector_node(v + (level + 1), i), root_move(level + 1, level + 2))
                    for i in range(size)) else 0

def Wave(level: Nat, m: Nat, twin: Nat, v: Nat) -> Nat:
    return WaveEnergy(m, twin, v, level, level + 2) if (
        vectors_carried(level, matrix_size(m), v) == 1 and vectors_carried(level, matrix_size(m), v + twin) == 1) else Nought

# ---- The gas ----
# The number 1 is 2 pi times the density. The interaction is the coupling times V, which is c plus kernel 1.
def gas_step(i: Nat) -> Nat: ...

def Coupled(x: Nat) -> Nat:
    return Times(Number(gas_number(0)), x)

def kernel_from(k: Nat, low: Nat) -> Nat:
    return 1 if k < 65536 and kernel_seed(k) == 2 and kernel_low(k) == low and 0 < kernel_length(k) else 0

assert kernel_from(0, 0) == 1 and kernel_length(0) == 1 and kernel_start(0) == 0 and kernel_from(1, 1) == 1

def Interaction(p: Nat) -> Nat:
    return Plus(Bond(0, p, 0), Bond(1, p, 0))

Height = Bond(0, 0, 0)

# It is nonnegative where V is at most 1 / r.
Softness = Minus(Times(Height, Height), Times(Minus(Unity, Times(Height, Height)), Times(Interaction(0), Interaction(0))))

def gas_soft(s: Nat) -> Nat:
    return 1 if Given(s, gas_step(0), 1, 2) == Bond(1, 0, 0) and Given(s, gas_step(1), 1, 2) == Softness else 0

# By parts, its mean vanishes.
def Score(x: Nat, a: Nat, t: Nat) -> Nat:
    return Plus(Planck(Derivative(x, a, t)), Times(Multiple(2, Drift(a, t)), x))

# The derivative of Schroedinger's equation at the root 1.
def Riccati(level: Nat, count: Nat) -> Nat:
    a = count - 1
    return Nought if count == 0 else Plus(Riccati(level, count - 1), Share(level, a, Minus(
        Plus(Score(Derivative(Drift(1, 0), a, 0), a, 1), Score(Derivative(Drift(1, 0), a, 1), a, 0)),
        Multiple(4, Coupled(Negative(Between(Interaction(1), 1, a)) if a == 0 else Between(Interaction(1), 1, a))))))

# A kick has the potential c + kernel k, and so 2 pi times its density is c^3 + kernel k + 1, if that has the same numbers.
def KickDensity(k: Nat) -> Nat:
    return Plus(Times(Height, Times(Height, Height)), Bond(k + 1, 0, 0))

def KickGain(k: Nat) -> Nat:
    return Minus(Bond(1, 0, 0), Bond(k, 0, 0))

def KickCost(k: Nat) -> Nat:
    return Times(Number(1), Minus(Unity, Number(kernel_start(k))))

def gas_kick(s: Nat, k: Nat, x: Nat, y: Nat) -> Nat:
    return 1 if (kernel_from(k, 1) == 1 and kernel_from(k + 1, 2) == 1 and kernel_start(k + 1) == kernel_start(k)
                 and kernel_length(k + 1) == kernel_length(k) and Given(s, x, 1, 2) == KickDensity(k) and Given(s, y, 1, 2) == KickGain(k)) else 0

# The transfer inequality for the root 1, weighted by a sum of squares. The derivatives of the vector v follow it.
def TransferTerms(m: Nat, v: Nat, k: Nat, level: Nat, count: Nat) -> Nat:
    a = count - 1
    return Nought if count == 0 else Plus(TransferTerms(m, v, k, level, count - 1), Share(level, a, Plus(
        Planck(Planck(Plus(Square(m, 0, v + 1 + 2 * a), Square(m, 0, v + 1 + 2 * a + 1)))),
        Times(Multiple(4, Coupled(KickCost(k) if a == 0 else Nought if a == 1 else Negative(Between(KickGain(k), 1, a)))), Square(m, 0, v)))))

def Transfer(level: Nat, m: Nat, v: Nat, k: Nat) -> Nat:
    return TransferTerms(m, v, k, level, level + 2) if 0 < level and m < matrix_count() and matrix_kind(m) < 2 and all(
        all(Ranked(Entry(m, i, j, 0), 0) == Entry(m, i, j, 0) and Entry(m, i, j, 1) == Nought for j in range(matrix_size(m))) and
        Within(vector_node(v, i), level) == vector_node(v, i) and
        all(vector_node(v + 1 + 2 * a + t, i) == Derivative(vector_node(v, i), a, t) for a in range(level + 2) for t in range(2))
        for i in range(matrix_size(m))) else Nought

# ---- The rules ----
# Lemmas are proved in other parts.
def lemma_count() -> Nat: ...
def lemma_node(k: Nat) -> Nat: ...

def Conclusion(s: Nat) -> Nat:
    rule = step_rule(s)
    sort = step_sort(s)
    level = step_level(s)
    x = step_arg(s, 0)
    y = step_arg(s, 1)
    z = step_arg(s, 2)
    return (Plus(Given(s, x, sort, level), Given(s, y, sort, level)) if rule == 0 else
            y if rule == 1 and z < identity_count() - 1 and identity_node(z + 1) == Minus(y, Given(s, x, sort, level)) else
            Times(Others(y % 8), Given(s, x, sort, level)) if rule == 2 else
            Image(Given(s, x, sort, level), root_permutation(y, level)) if rule == 3 else
            Within(Given(s, x, sort, y), y) if rule == 4 else
            Times(Within(y, level), Given(s, x, sort, level)) if rule == 5 and 2 <= sort else
            Derivative(Given(s, x, sort, level), y, z) if rule == 6 and 2 <= sort and y <= level else
            Times(RealPart(Within(Given(s, y, 1, level), level)), Given(s, x, 1, level)) if rule == 7 and sort == 1 else
            Definition(s, level, x, y, z) if rule == 8 else
            Square(x, y, z) if rule == 9 and sort == 1 and x < matrix_count() and matrix_kind(x) < 2 else
            Wave(level, x, y, z) if rule == 10 and sort == 1 and x < matrix_count() and matrix_kind(x) == 2 else
            Minus(x, Image(x, root_permutation(y, 0))) if rule == 11 and sort == 0 and level == 0 else
            Score(x, y % 8, z) if rule == 12 and sort == 0 else
            Riccati(level, level + 2) if rule == 13 and sort == 2 and 0 < level else
            Transfer(level, x, y, z) if rule == 14 and sort == 0 and gas_soft(s) == 1 and gas_kick(s, z, step_arg(s, 3), step_arg(s, 4)) == 1 else
            lemma_node(x) if rule == 15 and sort == 1 and level == 0 and x < lemma_count() else
            Nought)

assert all(step_level(s) <= 5 and step_node(s) == Conclusion(s) for s in range(step_count()))
assert gas_soft(step_count()) == 1

# ---- The edge of the sample ----
# In the bulk, the background's field of an integrable kernel is a constant. What this leaves out is negligible, if it comes
# with a little of |x|^2 + |w|^4, where x w is its cofactor. That little is the number 2.
def rim_count() -> Nat: ...
def rim_arg(e: Nat, i: Nat) -> Nat: ...

def Ambient(k: Nat, p: Nat, q: Nat) -> Nat:
    return Times(Number(1), Number(kernel_start(k))) if p + q == 0 and kernel_low(k) == 1 else Nought

def RimTerm(k: Nat, p: Nat, q: Nat, x: Nat, w: Nat, y: Nat, z: Nat) -> Nat:
    return Nought if not (kernel_from(k, kernel_low(k)) == 1 and 2 <= 2 * kernel_low(k) + p + q) else Plus(
        Times(Others(0), Plus(Times(Number(2), Plus(Times(x, Conjugate(x)), Times(Times(w, w), Conjugate(Times(w, w))))),
                              Times(Ranked(y, 0), Times(Times(x, w), Minus(Between(Bond(k, p, q), 1, 0), Ambient(k, p, q)))))),
        Times(Ranked(z, 0), Minus(Between(Bond(k, p, q), 0, 0), Times(Others(0), Ambient(k, p, q)))))

def Rim(first: Nat, count: Nat) -> Nat:
    return Nought if count == 0 else RimTerm(
        rim_arg(first, 0), rim_arg(first, 1), rim_arg(first, 2), rim_arg(first, 3), rim_arg(first, 4), rim_arg(first, 5),
        rim_arg(first, 6)) if count == 1 else (
        Plus(Rim(first, count // 2), Rim(first + count // 2, count - count // 2)))

# ---- The result ----
# Twice the excess of the energy over the bound, where the kinetic energy has the weight kappa.
Excess = Plus(
    Times(Others(0), Minus(Times(Number(gas_number(1)), Times(Drift(1, 0), Drift(1, 1))), Multiple(2, Number(gas_number(2))))),
    Coupled(Plus(Times(Others(0), Minus(Times(Others(1), Interaction(0)), Multiple(2, Between(Interaction(0), 1, 0)))),
                 Between(Interaction(0), 0, 0))))

assert identity_node(0) == Minus(Excess, Plus(Given(step_count(), gas_step(2), 0, 0), Rim(0, rim_count())))


# ===== profiles =====

# needs: formulas
# ---- The values of the numbers, and products of kernels as trigonometric polynomials ----
# The derivation holds whatever its numbers are. They sweep along a path with some legs. On each leg, a number is a polynomial in a time
# from 0 to 1, which is given by Bezier's control points. We tabulate everything at evenly spaced stages.
def sweep_legs() -> Nat: ...
def sweep_stages() -> Nat: ...
def stage_count() -> Nat: ...
def number_count() -> Nat: ...
def number_degree(i: Nat) -> Nat: ...

# The modes of a kernel cancel to many digits, so a number is a combination of some unknowns, with coefficients that are sums of three floats.
def sweep_unknown(j: Nat) -> Real: ...
def number_basis(i: Nat) -> Nat: ...
def basis_start(b: Nat) -> Nat: ...
def basis_limb(limb: Nat, j: Nat) -> Real: ...

def number_first(i: Nat) -> Nat:
    return packed(3, i)

def number_control(k: Nat, i: Nat) -> Real:
    start = basis_start(number_basis(i))
    count = basis_start(number_basis(i) + 1) - start
    return sum(sweep_unknown(number_first(i) + k * count + j) * sum(basis_limb(limb, start + j) for limb in range(3)) for j in range(count))

def number_at(leg: Nat, time: Real, i: Nat) -> Real:
    d = number_degree(i)
    return 1 if i == 0 else sum(time ** k * (1 - time) ** (d - k) * (choose(d, k) * number_control(d * leg + k, i)) for k in range(d + 1))

# After n steps, if each leg has so many parts.
def number_after(n: Nat, parts: Nat, i: Nat) -> Real:
    leg = (n - 1) // parts
    return number_at(leg, (n - parts * leg) / parts, i)

@table(stage_count(), number_count())
def stage_number(s: Nat, i: Nat) -> Real:
    return number_after(s, sweep_stages(), i)

# An upper bound on the degree of a kernel in time.
def kernel_count() -> Nat: ...

@table(kernel_count())
def kernel_degree(k: Nat) -> Nat:
    first = number_degree(kernel_start(k))
    return first + sum(number_degree(kernel_start(k) + i) - first for i in range(kernel_length(k)))

# Sizes of tables.
def mode_seeds() -> Nat: ...
def mode_count() -> Nat: ...
def mode_jets() -> Nat: ...
def mode_degrees() -> Nat: ...

# With m and n derivatives of the two signs, c^(seed/2) becomes c^(seed/2 + 2m + 2n) times the sum of these times z^(m-k) conj(z)^(n-k).
@table(mode_seeds(), mode_jets(), mode_jets(), mode_jets())
def mode_jet(seed: Nat, m: Nat, n: Nat, k: Nat) -> Real:
    return ((1 if k == 0 else 0) if n == 0 else -(seed / 2 + 2 * (n - 1)) * mode_jet(seed, m, n - 1, k)) if m == 0 else (
        (0 if k == 0 else 2 * (n + 1 - k) * mode_jet(seed, m - 1, n, k - 1)) - (seed / 2 + 2 * (m - 1 + k)) * mode_jet(seed, m - 1, n, k))

# The coefficients of the polynomial ((x - 1) / 2)^a ((x + 1) / 2)^b.
@table(mode_degrees(), mode_degrees(), mode_degrees())
def krawtchouk(a: Nat, b: Nat, j: Nat) -> Real:
    return choose(b, j) / real(2) ** b if a == 0 else ((0 if j == 0 else krawtchouk(a - 1, b, j - 1)) - krawtchouk(a - 1, b, j)) / 2

# Put z = tan(theta) exp(i phi), and L = up - down. A profile is exp(i L phi) cos(theta)^(order/2) times the sum, over j up to
# its degree, of its coefficients times cos((2j - degree) theta - L pi/2). A shape says which profile to make of a mode.
def shape_count() -> Nat: ...
def shape_seed(h: Nat) -> Nat: ...
def shape_up(h: Nat) -> Nat: ...
def shape_down(h: Nat) -> Nat: ...
def shape_order(h: Nat) -> Nat: ...
def shape_modes(h: Nat) -> Nat: ...

def shape_degree(h: Nat, a: Nat) -> Nat:
    return (4 * (shape_up(h) + shape_down(h) + a) + shape_seed(h) - shape_order(h)) // 2

@table(shape_count(), mode_count(), mode_degrees())
def shape_coeff(h: Nat, a: Nat, j: Nat) -> Real:
    m = shape_up(h) + a // 2
    n = shape_down(h) + a // 2
    return 0 if shape_modes(h) <= a else sum(
        (-1) ** (shape_down(h) + k) * mode_jet(shape_seed(h) + 4 * (a % 2), m, n, k)
        * krawtchouk(m + n - 2 * k, shape_degree(h, a) - (m + n - 2 * k), j) for k in range(min(m, n) + 1))

# Profile 0 is the constant 1. A leaf is the kernel `left` in the shape `right`, and any other is the product of two earlier ones.
def profile_count() -> Nat: ...
def profile_leaf(p: Nat) -> Nat: ...

def profile_left(p: Nat) -> Nat:
    return packed(4, p)

def profile_right(p: Nat) -> Nat:
    return packed(5, p)

@table(profile_count())
def ProfileNode(p: Nat) -> Nat:
    l = profile_left(p)
    r = profile_right(p)
    return Unity if p == 0 else Bond(l, shape_up(r), shape_down(r)) if profile_leaf(p) == 1 or p <= l or p <= r else (
        Times(ProfileNode(l), ProfileNode(r)))

# The grades are up, down, the order, the degree, and the degree in time.
@table(profile_count(), 5)
def profile_grade(p: Nat, i: Nat) -> Nat:
    l = profile_left(p)
    r = profile_right(p)
    return 0 if p == 0 else (
        shape_up(r) if i == 0 else shape_down(r) if i == 1 else shape_order(r) if i == 2 else
        shape_degree(r, kernel_low(l) + kernel_length(l) - 1) if i == 3 else kernel_degree(l)
    ) if profile_leaf(p) == 1 or p <= l or p <= r else profile_grade(l, i) + profile_grade(r, i)

def shape_fits(h: Nat, k: Nat) -> Nat:
    return 1 if (k < 65536 and kernel_seed(k) == shape_seed(h) and kernel_low(k) + kernel_length(k) <= shape_modes(h)
                 and shape_order(h) % 2 == shape_seed(h) % 2
                 and shape_order(h) <= shape_seed(h) + 2 * (shape_up(h) + shape_down(h)) + 4 * ((kernel_low(k) + 1) // 2)) else 0

assert all(p == 0 or (shape_fits(profile_right(p), profile_left(p)) == 1 if profile_leaf(p) == 1 else
                      profile_left(p) < p and profile_right(p) < p) for p in range(profile_count()))

def leaf_coeff(s: Nat, k: Nat, h: Nat, j: Nat) -> Real:
    return sum(stage_number(s, kernel_start(k) + i) * shape_coeff(h, kernel_low(k) + i, j - (kernel_length(k) - 1 - i))
               if kernel_length(k) - 1 - i <= j else 0 for i in range(kernel_length(k)))

def profile_coeff(s: Nat, p: Nat, j: Nat) -> Real:
    l = profile_left(p)
    r = profile_right(p)
    return 1 if p == 0 else leaf_coeff(s, l, r, j) if profile_leaf(p) == 1 or p <= l or p <= r else sum(
        profile_coeff(s, l, k) * profile_coeff(s, r, j - k) if k <= j and j - k <= profile_grade(r, 3) else 0 for k in range(profile_grade(l, 3) + 1))

# ---- Two shelves, which save us from computing a coefficient twice ----
# A shelf holds the first few stages of each profile, end to end. One stage is enough for a profile that does not move.
def shelf_stages(shelf: Nat, p: Nat) -> Nat: ...

def profile_stage(s: Nat, p: Nat) -> Nat:
    return 0 if profile_grade(p, 4) == 0 else s

def shelf_width(shelf: Nat, p: Nat) -> Nat:
    return profile_grade(p, 3) // (shelf + 1) + 1

@table(2, profile_count() + 1)
def shelf_start(shelf: Nat, p: Nat) -> Nat:
    return 0 if p == 0 else shelf_start(shelf, p - 1) + shelf_stages(shelf, p - 1) * shelf_width(shelf, p - 1)

def shelf_place(shelf: Nat, s: Nat, p: Nat, j: Nat) -> Nat:
    return shelf_start(shelf, p) + (s * shelf_width(shelf, p) + j)

def shelf_search(shelf: Nat, i: Nat, first: Nat, count: Nat) -> Nat:
    return first if count < 2 else shelf_search(shelf, i, first, count // 2) if i < shelf_start(shelf, first + count // 2) else (
        shelf_search(shelf, i, first + count // 2, count - count // 2))

assert all(shelf_search(shelf, shelf_place(shelf, s, p, j), 0, profile_count()) == p
           for p in range(profile_count()) for shelf in range(2) for s in range(shelf_stages(shelf, p)) for j in range(shelf_width(shelf, p)))

# Shelf 0 is for the factors of other profiles, and for the sides of triangles.
@table(shelf_start(0, profile_count()))
def factor_shelf(i: Nat) -> Real:
    p = shelf_search(0, i, 0, profile_count())
    return profile_coeff((i - shelf_start(0, p)) // shelf_width(0, p), p, (i - shelf_start(0, p)) % shelf_width(0, p))

def factor_coeff(s: Nat, p: Nat, j: Nat) -> Real:
    t = profile_stage(s, p)
    return factor_shelf(shelf_place(0, t, p, j)) if t < shelf_stages(0, p) else profile_coeff(t, p, j)

def product_coeff(s: Nat, p: Nat, j: Nat) -> Real:
    l = profile_left(p)
    r = profile_right(p)
    return factor_coeff(s, p, j) if p == 0 or profile_leaf(p) == 1 or p <= l or p <= r else sum(
        factor_coeff(s, l, k) * factor_coeff(s, r, j - k) if k <= j and j - k <= profile_grade(r, 3) else 0 for k in range(profile_grade(l, 3) + 1))

# Shelf 1 is for the profiles in matrices, in which we fold the negative frequencies onto the positive ones. The turns are L, modulo 4.
def profile_turns(p: Nat) -> Nat:
    return profile_grade(p, 0) + 3 * profile_grade(p, 1)

def profile_folded(s: Nat, p: Nat, j: Nat) -> Real:
    d = profile_grade(p, 3)
    return (-1) ** (profile_turns(p) // 2) * (product_coeff(s, p, d - j) + (0 if 2 * j == d else (-1) ** profile_turns(p) * product_coeff(s, p, j)))

@table(shelf_start(1, profile_count()))
def folded_shelf(i: Nat) -> Real:
    p = shelf_search(1, i, 0, profile_count())
    return profile_folded((i - shelf_start(1, p)) // shelf_width(1, p), p, (i - shelf_start(1, p)) % shelf_width(1, p))

def folded_coeff(s: Nat, p: Nat, j: Nat) -> Real:
    t = profile_stage(s, p)
    return folded_shelf(shelf_place(1, t, p, j)) if t < shelf_stages(1, p) else profile_folded(t, p, j)

# ---- The values of constant nodes ----
def atom_value(s: Nat, x: Nat) -> Real:
    k = atom_name(x)
    def origin(a: Nat) -> Real:
        return (-1) ** (a // 2) * mode_jet(kernel_seed(k) + 4 * (a % 2), atom_jet(x) + a // 2, atom_jet(x) + a // 2, atom_jet(x) + a // 2)
    return stage_number(s, atom_jet(x)) if atom_kind(x) == 0 else sum(
        stage_number(s, kernel_start(k) + i) * origin(kernel_low(k) + i) for i in range(kernel_length(k)))

def node_value(s: Nat, n: Nat) -> Real:
    return sum(term_coeff(n, t) * prod(atom_value(s, term_atom(n, t, i)) for i in range(node_width(n))) for t in range(node_size(n)))

def scalar_count() -> Nat: ...

def scalar_node(i: Nat) -> Nat:
    return packed(6, i)

@table(scalar_count())
def Scalar(i: Nat) -> Nat:
    return Ranked(scalar_node(i), 0)

@table(stage_count(), scalar_count())
def scalar_value(s: Nat, i: Nat) -> Real:
    return node_value(s, Scalar(i))


# ===== matrices =====

# needs: profiles
# ---- The matrices of the derivation, as matrices of real functions ----
# An entry is a sum of scalars times profiles. A matrix of kind 0 is constant, one of kind 1 must be positive at every distance,
# and one of kind 2 must have a positive Fourier transform.
def entry_count() -> Nat: ...
def entry_length(e: Nat) -> Nat: ...

def summand_scalar(i: Nat) -> Nat:
    return packed(7, i)

def summand_profile(i: Nat) -> Nat:
    return packed(8, i)

@table(entry_count())
def entry_start(e: Nat) -> Nat:
    return 0 if e == 0 else entry_start(e - 1) + entry_length(e - 1)

def Summands(first: Nat, count: Nat) -> Nat:
    return Nought if count == 0 else Times(Scalar(summand_scalar(first)), ProfileNode(summand_profile(first))) if count == 1 else (
        Plus(Summands(first, count // 2), Summands(first + count // 2, count - count // 2)))

# A test checks a linear combination of the matrices of some stages.
def blend_count() -> Nat: ...
def blend_length(j: Nat) -> Nat: ...
def blend_stage(j: Nat, i: Nat) -> Nat: ...
def blend_weight(j: Nat, i: Nat) -> Real: ...

# A matrix of kind 1 has two real sheets, with the sum and the difference of its entries. One of kind 2 has two for small and two
# for large wave numbers. The sheet's mode counts these six. Each row is divided by a power of sqrt(cos(theta)) or of sqrt(k),
# so that the sheet is positive definite even at the ends.
def matrix_spin(m: Nat, a: Nat) -> Nat: ...
def matrix_sheet(m: Nat) -> Nat: ...
def sheet_count() -> Nat: ...
def sheet_matrix(h: Nat) -> Nat: ...
def sheet_mode(h: Nat) -> Nat: ...
def sheet_from(h: Nat) -> Real: ...
def sheet_order(h: Nat, a: Nat) -> Nat: ...

def sheet_size(h: Nat) -> Nat:
    return matrix_size(sheet_matrix(h))

def sheet_sign(h: Nat, b: Nat) -> Real:
    return (-1) ** (sheet_mode(h) + (0 if sheet_mode(h) < 2 else matrix_spin(sheet_matrix(h), b)))

assert all(2 < matrix_kind(m) or all(
    matrix_sheet(m) + v < sheet_count() and sheet_matrix(matrix_sheet(m) + v) == m and sheet_mode(matrix_sheet(m) + v) + 2 == 2 * matrix_kind(m) + v
    for v in range(2 * matrix_kind(m))) for m in range(matrix_count()))
assert all(sheet_from(h) <= 0 if sheet_mode(h) < 2 else 4 <= sheet_mode(h) or sheet_from(h) + sheet_from(h + 2) <= 0 for h in range(sheet_count()))

def entry_fits(m: Nat, a: Nat, b: Nat, t: Nat, p: Nat) -> Nat:
    return 1 if p < profile_count() and (p == 0 and t == 0 if matrix_kind(m) == 0 else (
        profile_grade(p, 0) + matrix_spin(m, a) + 2 * t * matrix_spin(m, b) == profile_grade(p, 1) + matrix_spin(m, b))) else 0

assert all(2 < matrix_kind(m) or all(
    Entry(m, a, b, t) == Summands(entry_start(entry_index(m, a, b, t)), entry_length(entry_index(m, a, b, t))) and
    all(entry_fits(m, a, b, t, summand_profile(entry_start(entry_index(m, a, b, t)) + i)) == 1 for i in range(entry_length(entry_index(m, a, b, t))))
    for a in range(matrix_size(m)) for b in range(matrix_size(m)) for t in range(2)) for m in range(matrix_count()))

def entry_constant(j: Nat, e: Nat) -> Real:
    return sum(blend_weight(j, l) * sum(scalar_value(blend_stage(j, l), summand_scalar(entry_start(e) + i)) for i in range(entry_length(e)))
               for l in range(blend_length(j)))

assert all(matrix_kind(m) != 0 or psd(matrix_size(m), lambda a, b: entry_constant(j, entry_index(m, a, b, 0)))
           for m in range(matrix_count()) for j in range(blend_count()))

# In a sheet, a profile is a short series. In the modes 0 and 1, the term n is cos((n // 2) theta - (n % 2) pi/2). In the others it is
# exp(-n x), where k is exp(-2x) or exp(2x). The transform of a leaf is 2 pi exp(-k) / k times a polynomial, with these powers.
def profile_power(p: Nat, i: Nat) -> Nat:
    return profile_grade(p, 0) + profile_grade(p, 1) + kernel_low(profile_left(p)) + i

def series_length(p: Nat, mode: Nat) -> Nat:
    return profile_grade(p, 3) // 2 + 1 if mode < 2 else kernel_length(profile_left(p))

def series_term(p: Nat, mode: Nat, order: Nat, i: Nat) -> Nat:
    return (2 * (profile_grade(p, 3) - 2 * i) + profile_turns(p) % 2 if mode < 2 else
            2 * profile_power(p, i) - order if mode < 4 else order - 2 * profile_power(p, i))

def series_coeff(s: Nat, p: Nat, mode: Nat, i: Nat) -> Real:
    return folded_coeff(s, p, i) if mode < 2 else (-1) ** profile_grade(p, 1) * stage_number(s, kernel_start(profile_left(p)) + i)

def series_fits(p: Nat, mode: Nat, order: Nat) -> Nat:
    return 1 if (p < profile_count() and profile_grade(p, 2) == order if mode < 2 else
                 p != 0 and profile_leaf(p) == 1 and kernel_seed(profile_left(p)) == 2 and all(
        order <= 2 * profile_power(p, i) if mode < 4 else 2 * profile_power(p, i) <= order for i in range(kernel_length(profile_left(p))))) else 0

assert all(series_fits(summand_profile(entry_start(entry_index(sheet_matrix(h), a, b, t)) + i), sheet_mode(h), sheet_order(h, a) + sheet_order(h, b)) == 1
           for h in range(sheet_count()) for a in range(sheet_size(h)) for b in range(sheet_size(h)) for t in range(2)
           for i in range(entry_length(entry_index(sheet_matrix(h), a, b, t))))


# ===== sheets =====

# needs: matrices
# ---- The positivity of the sheets ----
# On a span, each term is a polynomial in a variable from -1 to 1, up to an error. A span of kind 0 is for cosines, and one of
# kind 1 for exponentials. One of kind 2 is for exponentials too, but reaches to infinity.
def span_count() -> Nat: ...
def span_terms() -> Nat: ...
def span_kind(s: Nat) -> Nat: ...
def span_centre(s: Nat) -> Real: ...
def span_radius(s: Nat) -> Real: ...
def span_degree(s: Nat) -> Nat: ...
def span_start(s: Nat) -> Nat: ...
def span_owner(i: Nat) -> Nat: ...

assert all(span_owner(span_start(s) + k) == s for s in range(span_count()) for k in range(span_degree(s) + 1))

@table(span_start(span_count()), span_terms())
def span_taylor(i: Nat, n: Nat) -> Real:
    s = span_owner(i)
    k = i - span_start(s)
    return ((n // 2 * span_radius(s)) ** k / factorial(k) * cos(n // 2 * span_centre(s) + (real(k) - n % 2) * (pi / 2)) if span_kind(s) == 0 else
            (-(n * span_radius(s))) ** k / factorial(k) * exp(-(n * span_centre(s))) if span_kind(s) == 1 else 1 if n == 0 and k == 0 else 0)

def span_rest(degree: Nat, x: Real) -> Real:
    return exp(x) - sum(x ** k / factorial(k) for k in range(degree + 1))

@table(span_count(), span_terms())
def span_error(s: Nat, n: Nat) -> Real:
    return (span_rest(span_degree(s), n // 2 * span_radius(s)) if span_kind(s) == 0 else
            span_rest(span_degree(s), n * span_radius(s)) * exp(-(n * span_centre(s))) if span_kind(s) == 1 else
            0 if n == 0 else exp(-(n * (span_centre(s) - span_radius(s)))))

# Bezier's control points, each times a positive weight.
@table(span_start(span_count()), span_terms())
def span_control(i: Nat, n: Nat) -> Real:
    s = span_owner(i)
    return sum(span_taylor(span_start(s) + k, n) * krawtchouk(k, span_degree(s) - k, i - span_start(s)) for k in range(span_degree(s) + 1))

# A strip collects the series in one entry of a sheet, whose terms lie in an arithmetic progression. The rows are scaled to similar sizes.
def sheet_scale(h: Nat, a: Nat) -> Real: ...
def sheet_strip(h: Nat) -> Nat: ...
def strip_sheet(c: Nat) -> Nat: ...
def strip_low(c: Nat) -> Nat: ...
def strip_step(c: Nat) -> Nat: ...
def strip_length(c: Nat) -> Nat: ...

strip_count = sheet_strip(sheet_count())

@table(strip_count + 1)
def strip_start(c: Nat) -> Nat:
    return 0 if c == 0 else strip_start(c - 1) + strip_length(c - 1)

def strip_search(i: Nat, first: Nat, count: Nat) -> Nat:
    return first if count < 2 else strip_search(i, first, count // 2) if i < strip_start(first + count // 2) else (
        strip_search(i, first + count // 2, count - count // 2))

def strip_index(h: Nat, a: Nat, b: Nat) -> Nat:
    return sheet_strip(h) + (a * sheet_size(h) + b)

def strip_term(c: Nat, i: Nat) -> Nat:
    return strip_low(c) + i * strip_step(c)

# Where the term n comes in a strip, and in a series.
def strip_place(c: Nat, n: Nat) -> Nat:
    return (n - strip_low(c)) // strip_step(c)

def series_place(p: Nat, mode: Nat, order: Nat, n: Nat) -> Nat:
    first = series_term(p, mode, order, 0)
    return max(first - n, n - first) // (4 if mode < 2 else 2)

def strip_holds(c: Nat, p: Nat, mode: Nat, order: Nat) -> Nat:
    def term(i: Nat) -> Nat:
        return series_term(p, mode, order, i)
    return 1 if 0 < strip_step(c) and all(strip_place(c, term(i)) < strip_length(c) and strip_term(c, strip_place(c, term(i))) == term(i)
                                          and series_place(p, mode, order, term(i)) == i for i in range(series_length(p, mode))) else 0

def strip_fits(h: Nat, a: Nat, b: Nat) -> Nat:
    c = strip_index(h, a, b)
    return 1 if strip_sheet(c) == h and all(strip_search(strip_start(c) + i, 0, strip_count) == c for i in range(strip_length(c))) and all(
        strip_holds(c, summand_profile(entry_start(entry_index(sheet_matrix(h), a, b, t)) + i), sheet_mode(h), sheet_order(h, a) + sheet_order(h, b)) == 1
        for t in range(2) for i in range(entry_length(entry_index(sheet_matrix(h), a, b, t)))) else 0

assert all(0 < sheet_scale(h, a) and all(strip_fits(h, a, b) == 1 for b in range(sheet_size(h))) for h in range(sheet_count()) for a in range(sheet_size(h)))

def summand_coeff(s: Nat, i: Nat, mode: Nat, order: Nat, n: Nat) -> Real:
    p = summand_profile(i)
    k = series_place(p, mode, order, n)
    return scalar_value(s, summand_scalar(i)) * series_coeff(s, p, mode, k) if k < series_length(p, mode) and series_term(p, mode, order, k) == n else 0

def entry_coeff(s: Nat, e: Nat, mode: Nat, order: Nat, n: Nat) -> Real:
    return sum(summand_coeff(s, entry_start(e) + i, mode, order, n) for i in range(entry_length(e)))

def sheet_coeff(s: Nat, h: Nat, a: Nat, b: Nat, n: Nat) -> Real:
    def part(t: Nat) -> Real:
        return entry_coeff(s, entry_index(sheet_matrix(h), a, b, t), sheet_mode(h), sheet_order(h, a) + sheet_order(h, b), n)
    return sheet_scale(h, a) * sheet_scale(h, b) * (part(0) + sheet_sign(h, b) * part(1))

@table(stage_count(), strip_start(strip_count))
def strip_stage(s: Nat, i: Nat) -> Real:
    c = strip_search(i, 0, strip_count)
    h = strip_sheet(c)
    return sheet_coeff(s, h, (c - sheet_strip(h)) // sheet_size(h), (c - sheet_strip(h)) % sheet_size(h), strip_term(c, i - strip_start(c)))

@table(blend_count(), strip_start(strip_count))
def strip_blend(j: Nat, i: Nat) -> Real:
    return sum(blend_weight(j, l) * strip_stage(blend_stage(j, l), i) for l in range(blend_length(j)))

# For each blend, the pieces of a sheet are spans that cover its domain.
def piece_count() -> Nat: ...
def piece_blend(p: Nat) -> Nat: ...
def piece_sheet(p: Nat) -> Nat: ...
def piece_span(p: Nat) -> Nat: ...
def sheet_piece(h: Nat, j: Nat) -> Nat: ...
def sheet_rows() -> Nat: ...

# It is 1 if the piece p belongs to the blend j and the sheet h, and starts no later than x.
def piece_starts(p: Nat, j: Nat, h: Nat, x: Real) -> Nat:
    return 1 if p < piece_count() and piece_blend(p) == j and piece_sheet(p) == h and span_centre(piece_span(p)) - span_radius(piece_span(p)) <= x else 0

def piece_fits(p: Nat) -> Nat:
    s = piece_span(p)
    right = span_centre(s) + span_radius(s)
    return 1 if s < span_count() and 0 < span_radius(s) and (span_kind(s) == 0 if sheet_mode(piece_sheet(p)) < 2 else span_kind(s) != 0) and (
        span_kind(s) == 0 and pi / 2 <= right or span_kind(s) == 2 or piece_starts(p + 1, piece_blend(p), piece_sheet(p), right) == 1) else 0

assert all(piece_starts(sheet_piece(h, j), j, h, sheet_from(h)) == 1 for h in range(sheet_count()) for j in range(blend_count()))
assert all(piece_fits(p) == 1 for p in range(piece_count()))

def entry_error(p: Nat, a: Nat, b: Nat) -> Real:
    c = strip_index(piece_sheet(p), a, b)
    return sum(abs(strip_blend(piece_blend(p), strip_start(c) + i)) * span_error(piece_span(p), strip_term(c, i)) for i in range(strip_length(c)))

def strip_control(j: Nat, c: Nat, point: Nat) -> Real:
    return sum(strip_blend(j, strip_start(c) + i) * span_control(point, strip_term(c, i)) for i in range(strip_length(c)))

# The errors are taken from the diagonal.
@table(piece_count(), sheet_rows())
def piece_error(p: Nat, a: Nat) -> Real:
    size = sheet_size(piece_sheet(p))
    return sum(entry_error(p, a, b) + entry_error(p, b, a) for b in range(size)) / 2 if a < size else 0

def piece_entry(p: Nat, k: Nat, a: Nat, b: Nat) -> Real:
    s = piece_span(p)
    return strip_control(piece_blend(p), strip_index(piece_sheet(p), a, b), span_start(s) + k) - (
        piece_error(p, a) * krawtchouk(0, span_degree(s), k) if a == b else 0)

assert all(psd(sheet_size(piece_sheet(p)), lambda a, b: piece_entry(p, k, a, b)) for p in range(piece_count()) for k in range(span_degree(piece_span(p)) + 1))


# ===== sweep =====

# needs: matrices
# ---- From the stages to the whole sweep ----
# An upper bound on the degree of a constant in time.
def atom_degree(x: Nat) -> Nat:
    return number_degree(atom_jet(x)) if atom_kind(x) == 0 else kernel_degree(atom_name(x))

# It is 1 if the scalar of the summand i, times something of the degree `rest`, has at most the degree `most`.
def summand_fits(i: Nat, rest: Nat, most: Nat) -> Nat:
    n = Scalar(summand_scalar(i))
    return 1 if all(sum(atom_degree(term_atom(n, t, j)) for j in range(node_width(n))) + rest <= most for t in range(node_size(n))) else 0

def sweep_degree() -> Nat: ...

def entry_degree_fits(e: Nat) -> Nat:
    return 1 if all(summand_fits(entry_start(e) + i, profile_grade(summand_profile(entry_start(e) + i), 4), sweep_degree()) == 1
                    for i in range(entry_length(e))) else 0

assert 0 < sweep_legs() and 0 < sweep_stages() and sweep_degree() * sweep_legs() < blend_count()
assert all(2 < matrix_kind(m) or all(entry_degree_fits(entry_index(m, a, b, t)) == 1
                                     for a in range(matrix_size(m)) for b in range(matrix_size(m)) for t in range(2)) for m in range(matrix_count()))

# So on a leg, a matrix is a sum of the terms time^n (1 - time)^(degree - n), times constant matrices. Each blend isolates one of those.
def blend_place(leg: Nat, j: Nat, l: Nat) -> Nat:
    return min(blend_stage(j, l) - sweep_stages() * leg, sweep_stages())

def blend_moment(leg: Nat, j: Nat, n: Nat) -> Real:
    return sum(blend_weight(j, l) * (blend_place(leg, j, l) ** n * (sweep_stages() - blend_place(leg, j, l)) ** (sweep_degree() - n))
               for l in range(blend_length(j)))

def blend_isolates(leg: Nat, k: Nat) -> Nat:
    j = sweep_degree() * leg + k
    return 1 if (all(blend_stage(j, l) == sweep_stages() * leg + blend_place(leg, j, l) for l in range(blend_length(j)))
                 and 0 < blend_moment(leg, j, k) and all(n == k or blend_moment(leg, j, n) == 0 for n in range(sweep_degree() + 1))) else 0

assert all(blend_isolates(leg, k) == 1 for leg in range(sweep_legs()) for k in range(sweep_degree() + 1))


# ===== gas =====

# needs: rules sheets sweep
# ---- The lower bound ----
# The density and V stay fixed during the sweep.
assert number_degree(1) == 0 and number_degree(2) == 0 and kernel_degree(1) == 0 and 0 < number_at(0, 0, 1) and 0 < number_at(0, 0, 2)

# We integrate along it in small steps, of which each leg has this many. There may be none.
def gas_steps() -> Nat: ...

gas_last = gas_steps() * sweep_legs()

@table(gas_last + 1, 4)
def gas_value(n: Nat, i: Nat) -> Real:
    return number_after(n, max(gas_steps(), 1), gas_number(i))

# The coupling and the bound on the energy, in units with hbar = 1. The coupling must fall, and at first kappa is 1.
@table(gas_last + 1)
def gas_coupling(n: Nat) -> Real:
    return gas_value(n, 0) / gas_value(n, 3) ** 2

assert all(0 < gas_coupling(n) and 0 < gas_value(n, 3) for n in range(gas_last + 1))
assert all(gas_coupling(n + 1) < gas_coupling(n) for n in range(gas_last)) and gas_value(0, 1) <= 1

@table(gas_last + 1)
def gas_bound(n: Nat) -> Real:
    certified = gas_value(n, 2) / gas_value(n, 3) ** 2
    kappa = max(gas_value(n, 1), 1)
    before = gas_coupling(n - 1)
    now = gas_coupling(n)
    return certified if n == 0 else ((before - now) * certified + (kappa - 1) * now * gas_bound(n - 1)) / (kappa * before - now)

# The unit of length, in bohr, at a given area per electron. It is also the true coupling.
def gas_height(area: Real) -> Real:
    return sqrt(area * number_at(0, 0, 1) / (2 * pi))

# The energy in hartree, if the last coupling is at least that, less the cost of softening 1 / r.
def gas_energy(area: Real) -> Real:
    return (gas_bound(gas_last) / gas_coupling(gas_last) - number_at(0, 0, 1) * (1 - number_at(0, 0, kernel_start(1))) / 2) / gas_height(area)


# ===== Our system =====

def cell_det(a: Real, b: Real, c: Real, d: Real) -> Real:
    return a * d - b * c

cell_volume = abs(cell_det(76.18, 0, 38.09, 38.09 * sqrt(3)))

assert 0 < cell_volume
assert gas_height(cell_volume) <= gas_coupling(gas_last)
assert -0.024748146 < gas_energy(cell_volume)
assert lemma_count() == 0
```

The certificate's arrays, by value or by size: packed_count = 352739; packed_first = [0, 95024, 190048, 285072, 298658, 303196, 307734, 310641, 331690, 352739]; packed_tag: 352739; packed_byte: 206240; node_count = 95024; identity_count = 206; identity_node: 206; ledger_symmetries = 240; ledger_symmetry: 240; gas_number = [27, 28, 29, 30]; kernel_seed: 1068; kernel_low: 1068; kernel_length: 1068; kernel_start: 1068; matrix_count = 74; matrix_kind: 74; matrix_size: 74; matrix_start: 74; entry_node: 10654; vector_node: 268 × 31; step_count = 2787; step_node: 2787; step_sort: 2787; step_level: 2787; step_rule: 2787; step_arg: 2787 × 5; mark_kind = [0, 0, 0, 0, 2, 0, 2, 0, 2, 0, 2]; mark_arity = [1, 1, 1, 1, 1, 1, 1, 1, 1, 1, 1]; mark_own = [0, 65036, 0, 0, 209, 0, 213, 0, 218, 0, 224]; mark_body = [205, 34783, 0, 65032, 0, 65033, 0, 65034, 0, 65035, 0]; gas_step = [1, 3, 2786]; lemma_count = 0; lemma_node: 0; rim_count = 465; rim_arg: 465 × 7; sweep_legs = 1; sweep_stages = 5; stage_count = 6; number_count = 13586; number_degree: 13586; sweep_unknown: 28787; number_basis: 13586; basis_start: 1001; basis_limb: 3 × 11504; kernel_count = 1068; mode_seeds = 8; mode_count = 33; mode_jets = 25; mode_degrees = 68; shape_count = 72; shape_seed: 72; shape_up: 72; shape_down: 72; shape_order: 72; shape_modes: 72; profile_count = 4538; profile_leaf: 4538; shelf_stages: 2 × 4538; scalar_count = 2907; entry_count = 10654; entry_length: 10654; blend_count = 6; blend_length = [1, 6, 6, 6, 6, 1]; blend_stage: 6 × 6; blend_weight: 6 × 6; matrix_spin: 74 × 31; matrix_sheet: 74; sheet_count = 44; sheet_matrix: 44; sheet_mode: 44; sheet_from: 44; sheet_order: 44 × 30; span_count = 4478; span_terms = 305; span_kind: 4478; span_centre: 4478; span_radius: 4478; span_degree: 4478; span_start: 4479; span_owner: 36768; ….

## Proof

Comments that start with `-->` or `/->` are Lean's own output: what is new in the first goal and its hypotheses before the next tactic, apart from very long entries. In them, … is a subterm that hasn't changed since that goal or hypothesis was last shown.

```lean
-- Left out here: 116 repetitive declarations (Point, Config, IsFermiState, …, hasWeakDerivOn_of_locallyLipschitzOn).
section Barta.WeakDeriv
open MeasureTheory Set Filter Metric Topology
namespace Jellium
variable {E : Type*} [NormedAddCommGroup E] [NormedSpace ℝ E] {U : Set E} {f f' φ G : E → ℝ}
  {F : E → E} {v : E}
variable [MeasureSpace E]
variable [BorelSpace E] [FiniteDimensional ℝ E]
variable [(volume : Measure E).IsAddHaarMeasure]

/-- A function can be integrated by parts if, along almost every line, it is continuous and has a
derivative outside a countable set. -/
theorem hasWeakDerivOn_of_lines (hf : LocallyIntegrableOn f U) (hf' : LocallyIntegrableOn f' U)
    (lines : ∀ᵐ x, Continuous (fun t : ℝ => f (x + t • v)) ∧ ∃ s : Set ℝ, s.Countable ∧
      ∀ t ∉ s, HasDerivAt (fun t => f (x + t • v)) (f' (x + t • v)) t) :
    HasWeakDerivOn U f f' v := by
  have integrable (φ) (hφ : IsTestOn U φ) :=
    (hφ.integrable_mul hf').fun_add (hφ.integrable_mul_fderiv hf v)
  --> integrable : ∀ (φ : E → ℝ), IsTestOn U φ → Integrable (fun i => f' i * φ i + f i * (fderiv ℝ φ i) v) volume
  refine ⟨integrable, fun φ hφ => ?_⟩
  --> φ : E → ℝ;  hφ : IsTestOn U φ  ⊢ ∫ (x : E), f' x * φ x + f x * (fderiv ℝ φ x) v = 0
  set g := fun x => f' x * φ x + f x * fderiv ℝ φ x v
  --> ⊢ integral volume g = 0
  have shear := (MeasurePreserving.id (volume.restrict (Ioc (0 : ℝ) 1))).skew_product
    (g := fun t (x : E) => x + t • v) (by fun_prop)
    (.of_forall fun t => map_add_right_eq_self volume _)
  --> shear : MeasurePreserving (fun p => (id p.1, p.2 + p.1 • v)) ((volume.restrict (Ioc 0 1)).prod volume) ((volume.restrict (Ioc 0 1)).prod volume)
  have joint : Integrable (Function.uncurry fun (t : ℝ) x => g (x + t • v)) _ :=
    shear.integrable_comp_of_integrable ((integrable φ hφ).comp_snd _)
  --> joint : Integrable (Function.uncurry fun t x => g (x + t • v)) ((volume.restrict (Ioc 0 1)).prod volume)
  calc ∫ x, g x = ∫ x, ∫ t in Ioc (0 : ℝ) 1, g (x + t • v) := by
        simp [← integral_integral_swap joint, integral_add_right_eq_self g]
    _ = ∫ x, f (x + v) * φ (x + v) - f x * φ x := integral_congr_ae <| by
        --> ⊢ (fun x => ∫ (t : ℝ) in Ioc 0 1, g (x + t • v)) =ᵐ[volume] fun x => f (x + v) * φ (x + v) - f x * φ x
        filter_upwards [lines, joint.prod_left_ae] with x ⟨cont, s, hs, deriv⟩ hx
        --> x : E;  cont : Continuous fun t => f (x + t • v);  s : Set ℝ;  hs : s.Countable
        --> deriv : ∀ t ∉ s, HasDerivAt (fun t => f (x + t • v)) (f' (x + t • v)) t
        --> hx : Integrable (fun x_1 => Function.uncurry (fun t x => g (x + t • v)) (x_1, x)) (volume.restrict (Ioc 0 1))
        --> ⊢ ∫ (t : ℝ) in Ioc 0 1, g (x + t • v) = f (x + v) * φ (x + v) - f x * φ x
        have := hφ.contDiff.continuous
        --> this : Continuous[PseudoMetricSpace.toUniformSpace.toTopologicalSpace, _] φ
        rw [← intervalIntegral.integral_of_le zero_le_one, integral_eq_of_hasDerivAt_off_countable
          (fun t => f (x + t • v) * φ (x + t • v)) _ hs (cont.mul (by fun_prop)).continuousOn]
        --> ⊢ f (x + 1 • v) * φ (x + 1 • v) - f (x + 0 • v) * φ (x + 0 • v) = f (x + v) * φ (x + v) - f x * φ x
        · simp
        --> ⊢ ∀ x_1 ∈ Ioo (min 0 1) (max 0 1) \ s, HasDerivAt (fun t => f (x + t • v) * φ (x + t • v)) (g (x + x_1 • v)) x_1
        · exact fun t ht => (deriv t ht.2).mul ((hφ.hasFDerivAt _).comp_hasDerivAt t
            (by simpa using (hasDerivAt_id' t).smul_const v))
        --> ⊢ IntervalIntegrable (fun x_1 => g (x + x_1 • v)) volume 0 1
        · exact (intervalIntegrable_iff_integrableOn_Ioc_of_le zero_le_one).2 hx
    _ = 0 := by
        rw [integral_sub ((hφ.integrable_mul hf).comp_add_right v) (hφ.integrable_mul hf),
          integral_add_right_eq_self (fun x => f x * φ x), sub_self]

-- Left out here: 79 repetitive declarations (axisMove, apply_eq_sum_axisMove, isOpen_injective_config, …, bohm).
end Jellium
end Barta.WeakDeriv
section Ground.Ensemble
open Finset MeasureTheory
namespace Jellium.Ground
open Obs
variable {ι E : Type*} [NormedAddCommGroup E] [NormedSpace ℝ E] [Fintype ι] (u : ι → E)

/-- Some drift has a local energy of at least `e` everywhere. By Barta's inequality, so has every
state in the potential `V`. -/
def HasFloor (V : E → ℝ) (e : ℝ) : Prop := ∃ v : ι → Obs E ℝ, ∀ x, e ≤ V x - bohm u v x / 2

/-- A mean on the observables, with a drift that integrates them by parts. -/
structure Ensemble where
  /-- The mean value. -/
  mean : Obs E ℝ →ₗ[ℝ] ℝ
  /-- The gradient of the logarithm of the wave function. -/
  drift : ι → Obs E ℝ
  mean_le {f : Obs E ℝ} {c : ℝ} : (∀ x, f x ≤ c) → mean f ≤ c
  parts (i : ι) (f : Obs E ℝ) : mean (∂[u i] f + 2 * drift i * f) = 0

variable {u} {v : ι → Obs E ℝ} {U V : Obs E ℝ} {e : ℝ}

theorem bohm_apply (x : E) : bohm u v x = ∑ i, (∂[u i] (v i) x + v i x ^ 2) := by simp [bohm]

theorem generator_eq_sum (f : Obs E ℝ) :
    generator u v f = ∑ i, (∂[u i] (∂[u i] f) + 2 * v i * ∂[u i] f) := by
  simp only [generator, laplace, sum_add_distrib, mul_sum, mul_assoc]

theorem deriv_bohm [FiniteDimensional ℝ E] (curl : ∀ i j, ∂[u i] (v j) = ∂[u j] (v i)) (j : ι) :
    ∂[u j] (bohm u v) = generator u v (v j) := by
  rw [bohm, map_sum, generator_eq_sum]
  --> ⊢ ∑ x, ∂[u j] (∂[u x] (v x) + v x ^ 2) = ∑ i, (∂[u i] (∂[u i] (v j)) + 2 * v i * ∂[u i] (v j))
  refine sum_congr rfl fun i _ => ?_
  --> i : ι;  x✝ : i ∈ univ
  --> ⊢ ∂[u j] (∂[u i] (v i) + v i ^ 2) = ∂[u i] (∂[u i] (v j)) + 2 * v i * ∂[u i] (v j)
  rw [map_add, deriv_comm]
  --> ⊢ ∂[u i] (∂[u j] (v i)) + ∂[u j] (v i ^ 2) = ∂[u i] (∂[u i] (v j)) + 2 * v i * ∂[u i] (v j)
  simp [curl j, mul_assoc]

theorem HasFloor.mono {U V : E → ℝ} {e' : ℝ} (h : HasFloor u U e)
    (le : ∀ x, U x - e ≤ V x - e') : HasFloor u V e' :=
  h.imp fun _ h x => by linarith [h x, le x]

namespace Ensemble

variable (S : Ensemble u) {f g : Obs E ℝ} {c : ℝ}

section

omit [Fintype ι]

theorem le_mean (h : ∀ x, c ≤ f x) : c ≤ S.mean f := by
  simpa using S.mean_le (f := -f) (c := -c) (by simpa)

@[simp] theorem mean_one : S.mean 1 = 1 :=
  (S.mean_le fun _ => le_rfl).antisymm (S.le_mean fun _ => le_rfl)

theorem mean_mono (h : ∀ x, f x ≤ g x) : S.mean f ≤ S.mean g := by
  simpa using S.mean_le (f := f - g) (c := 0) (by simpa)

theorem abs_mean_le (h : ∀ x, |f x| ≤ g x) : |S.mean f| ≤ S.mean g := …  -- left out, as it's much like another proof

theorem mean_two_mul (f : Obs E ℝ) : S.mean (2 * f) = 2 * S.mean f := by simp [two_mul]

end

/-- The mean kinetic energy. -/
noncomputable def kinetic : ℝ := S.mean (∑ i, S.drift i ^ 2) / 2

/-- The mean energy in the potential `V`. -/
noncomputable def energy (V : Obs E ℝ) : ℝ := S.kinetic + S.mean V

theorem kinetic_nonneg : 0 ≤ S.kinetic :=
  div_nonneg (S.le_mean fun x => by simp [sum_nonneg, sq_nonneg]) zero_le_two

/-- The mean local energy of a drift falls short by its squared distance from the true one. -/
theorem mean_bohm (v : ι → Obs E ℝ) :
    S.mean (bohm u v) = S.mean (∑ i, (S.drift i - v i) ^ 2) - 2 * S.kinetic := …  -- left out, as it's much like another proof

theorem local_le_energy (V : Obs E ℝ) (v : ι → Obs E ℝ) :
    S.mean V - S.mean (bohm u v) / 2 ≤ S.energy V := by
  have : 0 ≤ S.mean (∑ i, (S.drift i - v i) ^ 2) :=
    S.le_mean fun x => by simp [sum_nonneg, sq_nonneg]
  rw [mean_bohm, energy]
  linarith

/-- **Barta's inequality** for ensembles. -/
theorem le_energy (h : HasFloor u V e) : e ≤ S.energy V := by
  obtain ⟨v, h⟩ := h
  refine le_trans ?_ (S.local_le_energy V v)
  simpa [inv_mul_eq_div] using S.le_mean (c := e) (f := V - (2⁻¹ : ℝ) • bohm u v)
    (by simpa [inv_mul_eq_div])

/-- The generator is symmetric, and its quadratic form is Dirichlet's. -/
theorem mean_mul_generator (f g : Obs E ℝ) :
    S.mean (f * generator u S.drift g) + S.mean (∑ i, ∂[u i] f * ∂[u i] g) = 0 := by
  rw [generator_eq_sum, mul_sum, ← map_add, ← sum_add_distrib, map_sum]
  refine sum_eq_zero fun i _ => ?_
  rw [← S.parts i (f * ∂[u i] g), Derivation.leibniz, smul_eq_mul, smul_eq_mul]
  congr 1
  ring

/-- Barta's inequality for the wave function `f ψ`. -/
theorem mean_sq_mul_bohm_le (f : Obs E ℝ) (v : ι → Obs E ℝ) :
    S.mean (f ^ 2 * bohm u S.drift) ≤ S.mean (f ^ 2 * bohm u v) + S.mean (∑ i, ∂[u i] f ^ 2) := …  -- left out, as it's much like another proof

end Ensemble

variable (u V) in
/-- An ensemble whose drift is a gradient, with a local energy that is nowhere below its mean. -/
structure GroundState extends Ensemble u where
  curl (i j : ι) : ∂[u i] (drift j) = ∂[u j] (drift i)
  energy_le (x : E) : toEnsemble.energy V ≤ V x - bohm u drift x / 2

namespace GroundState

variable (G : GroundState u V) (f : Obs E ℝ)

theorem hasFloor : HasFloor u V (G.energy V) := ⟨G.drift, G.energy_le⟩

/-- **Schrödinger's equation**, tested with any observable. -/
theorem schrodinger : G.mean (f * (2 * (V - G.energy V • 1) - bohm u G.drift)) = 0 := by
  set W := 2 * (V - G.energy V • 1) - bohm u G.drift
  --> ⊢ G.mean (f * W) = 0
  have zero : G.mean W = 0 := by
    rw [map_sub, G.mean_two_mul, G.mean_bohm]
    --> ⊢ 2 * G.mean (V - G.energy V • 1) - (G.mean (∑ i, (G.drift i - G.drift i) ^ 2) - 2 * G.kinetic) = 0
    simp [Ensemble.energy]
  have pos (x) : 0 ≤ W x := by
    change 0 ≤ 2 * (V x - G.energy V * 1) - bohm u G.drift x
    linarith [G.energy_le x]
  obtain ⟨C, -, hC⟩ := f.bounded
  --> C : ℝ;  hC : ∀ (x : E), ‖f x‖ ≤ C
  simpa [zero] using G.abs_mean_le (f := f * W) (g := C • W) fun x =>
    norm_mul_le_of_le (hC x) (abs_of_nonneg (pos x)).le

/-- **Riccati's equation.** Under the ground state's diffusion, the drift changes at the rate of the
force. Tested with the drift itself, this says that the square of the Hessian of `log ψ` is on
average the Hessian of the potential. -/
theorem riccati [FiniteDimensional ℝ E] (j : ι) :
    2 * G.mean (f * ∂[u j] V) + G.mean (∑ i, ∂[u i] f * ∂[u i] (G.drift j)) = 0 := by
  have parts := G.parts j (f * (2 * (V - G.energy V • 1) - bohm u G.drift))
  --> parts : G.mean (∂[u j] (f * (2 * (V - G.energy V • 1) - bohm u G.drift)) + 2 * G.drift j * (f * (2 * (V - G.energy V • 1) - bohm u G.drift))) = 0
  rw [← G.schrodinger (∂[u j] f + 2 * G.drift j * f), ← sub_eq_zero, ← map_sub] at parts
  --> parts : G.mean (… + … - (∂[u j] f + 2 * G.drift j * f) * (2 * (V - G.energy V • 1) - bohm u G.drift)) = 0
  rw [← G.mean_mul_generator f (G.drift j), add_left_inj, ← deriv_bohm G.curl, ← G.mean_two_mul,
    ← sub_eq_zero, ← map_sub, ← parts]
  --> ⊢ G.mean (2 * (f * ∂[u j] V) - f * ∂[u j] (bohm u G.drift)) = G.mean (∂[u j] (f * (2 * (V - G.energy V • 1) - bohm u G.drift)) + 2 * G.drift j * (f * (2 * (V - G.energy V • 1) - bohm u G.drift)) - (∂[u j] f + 2 * G.drift j * f) * (2 * (V - G.energy V • 1) - bohm u G.drift))
  congr 1
  --> ⊢ 2 * (f * ∂[u j] V) - f * ∂[u j] (bohm u G.drift) = … - …
  simp only [Derivation.leibniz, map_sub, Derivation.map_smul, Derivation.map_one_eq_zero,
    smul_zero, Obs.deriv_ofNat, smul_eq_mul]
  --> ⊢ … = f * (2 * (∂[u j] V - 0) + (V - G.energy V • 1) * 0 - ∂[u j] (bohm u G.drift)) + … * ∂[u j] f + … - …
  ring

/-- The excited state `f ψ` is a trial state for any potential `U` with no lower a ground state. -/
theorem compare (h : HasFloor u U (G.energy V)) :
    G.mean (f ^ 2 * (V - U)) ≤ G.mean (∑ i, ∂[u i] f ^ 2) / 2 := by
  obtain ⟨v, h⟩ := h
  --> v : ι → Obs E ℝ;  h : ∀ (x : E), G.energy V ≤ U x - (bohm u v) x / 2
  have eq := G.schrodinger (f ^ 2)
  --> eq : G.mean (f ^ 2 * (2 * (V - G.energy V • 1) - bohm u G.drift)) = 0
  have le : G.mean (2 * (f ^ 2 * (V - U)) + f ^ 2 * bohm u v) ≤
      G.mean (f ^ 2 * (2 * (V - G.energy V • 1))) := G.mean_mono fun x => by
    --> x : E  ⊢ (2 * (f ^ 2 * (V - U)) + f ^ 2 * bohm u v) x ≤ (f ^ 2 * (2 * (V - G.energy V • 1))) x
    simp only [add_apply, sub_apply, mul_apply, pow_apply, ofNat_apply, smul_apply, one_apply,
      smul_eq_mul]
    --> ⊢ 2 * (f x ^ 2 * (V x - U x)) + f x ^ 2 * (bohm u v) x ≤ f x ^ 2 * (2 * (V x - G.energy V * 1))
    linarith [mul_le_mul_of_nonneg_left (h x) (sq_nonneg (f x))]
  rw [mul_sub, map_sub] at eq
  --> eq : G.mean (f ^ 2 * (2 * (V - G.energy V • 1))) - G.mean (f ^ 2 * bohm u G.drift) = 0
  rw [map_add, G.mean_two_mul] at le
  --> le : 2 * G.mean (f ^ 2 * (V - U)) + G.mean (f ^ 2 * bohm u v) ≤ G.mean (f ^ 2 * (2 * (V - G.energy V • 1)))
  linarith [G.mean_sq_mul_bohm_le f v]

end GroundState

/-! ## Random kicks -/

variable {F : Type*} [NormedAddCommGroup F] [NormedSpace ℝ F] [MeasurableSpace F]
  [OpensMeasurableSpace F] [FiniteDimensional ℝ E] (p : Measure F) [IsProbabilityMeasure p]
  (L : F →L[ℝ] E)

theorem Obs.le_smear {f : Obs E ℝ} (h : ∀ x, e ≤ f x) (x : E) : e ≤ smear p L f x := …  -- left out, as it's much like another proof

theorem Obs.smear_sq_le (f : Obs E ℝ) (x : E) : smear p L f x ^ 2 ≤ smear p L (f ^ 2) x := …  -- left out, as it's much like another proof

/-- Smearing a potential raises its ground state, because the local energy is concave. -/
theorem HasFloor.smear (h : HasFloor u V e) : HasFloor u (smear p L V) e := …  -- left out, as it's much like another proof

/-- **The transfer inequality.** A random kick leaves the kinetic energy alone. So the potential
energy that it takes from the state `f ψ` is at most that state's excitation energy. -/
theorem GroundState.transfer (G : GroundState u V) (f : Obs E ℝ) :
    G.mean (f ^ 2 * (V - smear p L V)) ≤ G.mean (∑ i, ∂[u i] f ^ 2) / 2 :=
  G.compare f (G.hasFloor.smear p L)

-- Left out here: 66 repetitive declarations (diffLaplace, diffLaplace_apply, deriv_diffLaplace, …, ambient_apply).
end Jellium.Ground
end Ground.Ensemble
section Ground.Gas
open Finset MeasureTheory
namespace Jellium.Ground
open Obs
variable {d N : ℕ} {𝕜 : Type*} [RCLike 𝕜]
variable (ν : Measure (Point d)) [IsFiniteMeasure ν] (i j : Fin N) (κ : Obs (Point d) 𝕜)
  (x : Config d N) (y : Point d)

theorem deriv_between : ∂[x] (between i j κ) = between i j (∂[x i - x j] κ) := deriv_pull ..

theorem deriv_ambient : ∂[x] (ambient ν i κ) = ambient ν i (∂[x i] κ) :=
  (deriv_pull ..).trans (congrArg _ (deriv_smear ..))

theorem deriv_field : ∂[Pi.single i y] (field ν i κ) = field ν i (∂[y] κ) := by
  simp only [field, map_sub, map_sum, deriv_between, deriv_ambient, Pi.single_eq_same, sub_left_inj]
  --> ⊢ ∑ x ∈ {i}ᶜ, (between i x) (∂[y - Pi.single i y x] κ) = ∑ j ∈ {i}ᶜ, (between i j) (∂[y] κ)
  exact sum_congr rfl fun j hj => by simp_all

theorem smear_field (p : Measure (Point d)) [IsFiniteMeasure p] :
    smear p (move i) (field ν i κ) = field ν i (smear p (.id ℝ _) κ) := …  -- left out, as it's much like another proof

/-! ## The energy -/

/-- The energy of `N` electrons and the background `ν`, for the interaction `V`. -/
noncomputable def jellium (N : ℕ) (V : Obs (Point d) ℝ) : Obs (Config d N) ℝ :=
  ∑ i, ∑ j ∈ Iio i, between i j V - ∑ i, ambient ν i V + (mutualEnergy V ν ν / 2) • 1

variable {V : Obs (Point d) ℝ}

theorem jellium_apply : jellium ν N V x = jelliumEnergy V ν x := by
  simp [jellium, jelliumEnergy, pairEnergy, chargePotential, ambient_apply]

/-- Apart from its field, the energy does not depend on particle `i`. -/
theorem jellium_sub_field (even : ∀ r, V (-r) = V r) :
    (jellium ν N V - field ν i V) (x + Pi.single i y) = (jellium ν N V - field ν i V) x := …  -- left out, as it's much like another proof

/-- The force on a particle. -/
theorem deriv_jellium (even : ∀ r, V (-r) = V r) :
    ∂[Pi.single i y] (jellium ν N V) = field ν i (∂[y] V) := by
  rw [← deriv_field, ← sub_eq_zero, ← map_sub]
  --> ⊢ ∂[Pi.single i y] (jellium ν N V - field ν i V) = 0
  ext x
  --> x : Fin N → Point d  ⊢ (∂[Pi.single i y] (jellium ν N V - field ν i V)) x = 0 x
  have := (jellium ν N V - field ν i V).hasDerivAt x (Pi.single i y) 0
  --> this : HasDerivAt (fun t => (jellium ν N V - field ν i V) (x + t • Pi.single i y)) ((∂[Pi.single i y] (jellium ν N V - field ν i V)) (x + 0 • Pi.single i y)) 0
  rw [zero_smul, add_zero] at this
  --> this : HasDerivAt … (… x) 0
  simp only [← Pi.single_smul, jellium_sub_field ν i _ _ even] at this
  --> this : HasDerivAt (fun t => (jellium ν N V - field ν i V) x) ((∂[Pi.single i y] (jellium ν N V - field ν i V)) x) 0
  exact this.unique (hasDerivAt_const ..)

/-- What a random kick to one particle takes from the energy. -/
theorem jellium_sub_smear (even : ∀ r, V (-r) = V r) (p : Measure (Point d))
    [IsProbabilityMeasure p] : jellium ν N V - smear p (move i) (jellium ν N V) =
      field ν i (V - smear p (.id ℝ _) V) := …  -- left out, as it's much like another proof

/-- Some random kick lowers the interaction `V` by at least `χ`, and changes it by at most `I` in
the integral norm. -/
def IsKickGain (V χ : Point d → ℝ) (I : ℝ) : Prop :=
  ∃ p : Measure (Point d), IsProbabilityMeasure p ∧ (∀ r, χ r ≤ V r - ∫ y, V (r + y) ∂p) ∧
    Integrable (fun r => V r - ∫ y, V (r + y) ∂p) ∧ ∫ r, |V r - ∫ y, V (r + y) ∂p| ≤ I

namespace GroundState

variable {ν} {g : ℝ}

/-- Riccati's equation for jellium with the coupling `g`. -/
theorem riccati_jellium (G : GroundState (axes d N) (g • jellium ν N V)) (even : ∀ r, V (-r) = V r)
    (f : Obs (Config d N) ℝ) (k : Fin d) :
    2 * g * G.mean (f * field ν i (∂[EuclideanSpace.single k 1] V)) +
      G.mean (∑ a, ∂[axes d N a] f * ∂[axes d N a] (G.drift (i, k))) = 0 := by
  rw [← G.riccati f (i, k), axes_apply, Derivation.map_smul, deriv_jellium ν i _ even,
    mul_smul_comm, map_smul, smul_eq_mul, mul_assoc]

/-- **The limit on crowding.** In the state `f ψ`, the sum of `χ` over the neighbours of a particle
exceeds its value in the background by at most the excitation energy. -/
theorem crowding {e : Fin d → Point d} {n : ℕ} {χ : Obs (Point d) ℝ} {I : ℝ}
    (G : GroundState (axes d N) (g • jellium (backgroundCharge e n) N V)) (hg : 0 ≤ g)
    (even : ∀ r, V (-r) = V r) (kick : IsKickGain V χ I) (f : Obs (Config d N) ℝ) :
    g * G.mean (f ^ 2 * (∑ j ∈ {i}ᶜ, between i j χ - (I / cellVolume e) • 1)) ≤
      G.mean (∑ a, ∂[axes d N a] f ^ 2) / 2 := by
  obtain ⟨p, _, gain, int, total⟩ := kick
  --> p : Measure (Point d);  left✝ : IsProbabilityMeasure p
  --> gain : ∀ (r : Point d), χ r ≤ V r - ∫ (y : Point d), V (r + y) ∂p
  --> int : Integrable (fun r => V r - ∫ (y : Point d), V (r + y) ∂p) volume
  --> total : ∫ (r : Point d), |V r - ∫ (y : Point d), V (r + y) ∂p| ≤ I
  have hρ : 0 ≤ (cellVolume e)⁻¹ := inv_nonneg.2 (abs_nonneg _)
  grw [← G.transfer p (move i) f, map_smul, ← smul_sub, jellium_sub_smear _ i even,
    mul_smul_comm, map_smul]
  --> ⊢ … ≤ g • G.mean (f ^ 2 * field (backgroundCharge e n) i (V - (smear p (ContinuousLinearMap.id ℝ (Point d))) V))
  refine mul_le_mul_of_nonneg_left (G.mean_mono fun x => ?_) hg
  --> x : Config d N
  --> ⊢ (f ^ 2 * (∑ j ∈ {i}ᶜ, (between i j) χ - (I / cellVolume e) • 1)) x ≤ (f ^ 2 * field (backgroundCharge e n) i (V - (smear p (ContinuousLinearMap.id ℝ (Point d))) V)) x
  simp only [field, mul_apply, pow_apply, sub_apply, _root_.sum_apply, between_apply, ambient_apply,
    smear_apply, smul_apply, one_apply, smul_eq_mul, mul_one, div_eq_inv_mul]
  --> ⊢ f x ^ 2 * (∑ x_1 ∈ {i}ᶜ, χ (x i - x x_1) - (cellVolume e)⁻¹ * I) ≤ f x ^ 2 * (∑ i_1 ∈ {i}ᶜ, (V (x i - x i_1) - ∫ (z : Point d), V (x i - x i_1 + … z) ∂p) - ∫ (z : Point d), V (x i - z) - ∫ (z_1 : Point d), V (x i - z + (ContinuousLinearMap.id ℝ (Point d)) z_1) ∂p ∂backgroundCharge e n)
  gcongr
  --> x : Fin N;  a✝ : x ∈ {i}ᶜ
  --> ⊢ χ (x✝ i - x✝ x) ≤ V (x✝ i - x✝ x) - ∫ (z : Point d), V (x✝ i - x✝ x + …) ∂p
  · exact gain _
  --> ⊢ … ≤ (cellVolume e)⁻¹ * I
  · exact (le_of_abs_le (abs_chargePotential_le hρ int _ (x i))).trans (by grw [total])

end GroundState

end Jellium.Ground

end Ground.Gas

section Ground.Softening

/-! # Softening the Coulomb kernel

Ground-state identities differentiate the interaction, so we replace `1 / r` by a smooth kernel
below it, in the background's terms too. This costs half the density times the integral of the
difference. Since the tail is kept, the background still confines the electrons. -/

open Filter MeasureTheory Real Set
open scoped RealInnerProductSpace

namespace Jellium.Ground

variable {d N : ℕ} {e : Fin d → Point d} {V W : Point d → ℝ} {δ H : ℝ}

theorem jelliumEnergy_sub (hW : LocallyIntegrable W) (hV : LocallyIntegrable V) (n : ℕ)
    (x : Config d N) : jelliumEnergy (W - V) (backgroundCharge e n) x =
      jelliumEnergy W (backgroundCharge e n) x - jelliumEnergy V (backgroundCharge e n) x := …  -- left out, as it's proved elsewhere

/-- A short-range repulsion lowers the energy by at most its mean-field value. -/
theorem eventually_le_jelliumEnergy (he : 0 < cellVolume e) (int : Integrable V)
    (pos : ∀ r, 0 ≤ V r) {c : ℝ} (hc : (∫ r, V r) / (2 * cellVolume e) < c) : ∀ᶠ n : ℕ in atTop,
      ∀ x : Config d (n ^ d), -(n ^ d * c) ≤ jelliumEnergy V (backgroundCharge e n) x := …  -- left out, as it's much like another proof

/-! ## Confinement -/

/-- In a large container, the energy of the interaction `V` pays any price for each stray electron,
and is still bounded below by a fixed multiple of the number of electrons. -/
def IsConfining (e : Fin d → Point d) (V : Point d → ℝ) : Prop :=
  ∃ C : ℝ, ∀ D K : ℝ, ∀ᶠ n : ℕ in atTop, ∀ x : Config d (n ^ d),
    K * strayCount (container e n) D x - C * n ^ d ≤ jelliumEnergy V (backgroundCharge e n) x

theorem IsConfining.const_mul (h : IsConfining e V) (hδ : 0 < δ) :
    IsConfining e fun r => δ * V r := …  -- left out, as it's much like another proof

/-- Adding a stable interaction preserves confinement. -/
theorem IsConfining.of_stable (h : IsConfining e V) (hV : LocallyIntegrable V)
    (hW : LocallyIntegrable W) {c : ℝ} (stable : ∀ᶠ n : ℕ in atTop, ∀ x : Config d (n ^ d),
      -(n ^ d * c) ≤ jelliumEnergy (W - V) (backgroundCharge e n) x) : IsConfining e W := …  -- left out, as it's much like another proof

theorem isConfining_ewaldLong (hd : 2 ≤ d) (he : 0 < cellVolume e) :
    IsConfining e (ewaldLong 1) := …  -- left out, as it's much like another proof

/-- The spectrum of a mixture of Gaussians. -/
theorem hasSpectrum_mixture {w : ℝ → ℝ} (int : IntegrableOn w (Ioi 0)) :
    HasSpectrum (fun r : Point d => ∫ t in Ioi 0, w t * exp (-t ^ 2 * ‖r‖ ^ 2))
      fun k => ∫ t in Ioi 0, w t * gaussianSpectrum d t ‖k‖ := by
  have pos : ∀ᵐ t : ℝ ∂volume.restrict (Ioi 0), 0 < t := ae_restrict_mem measurableSet_Ioi
  have each {t} (ht : 0 < t) := (hasSpectrum_gaussianSpectrum (d := d) ht).const_mul
  --> each : ∀ {t : ℝ}, 0 < t → ∀ (c : ℝ), HasSpectrum (fun r => c * rexp (-t ^ 2 * ‖r‖ ^ 2)) fun k => c * gaussianSpectrum d t ‖k‖
  have joint : Integrable (fun p : ℝ × Point d => w p.1 * gaussianSpectrum d p.1 ‖p.2‖)
      ((volume.restrict (Ioi 0)).prod volume) := by
    refine (integrable_prod_iff (int.1.comp_fst.mul (Measurable.aestronglyMeasurable
      (by unfold gaussianSpectrum; fun_prop)))).2
      ⟨pos.mono fun t ht => (each ht (w t)).integrable, int.norm.congr (pos.mono fun t ht => ?_)⟩
    --> t : ℝ;  ht : 0 < t
    --> ⊢ (fun a => ‖w a‖) t = (fun x => ∫ (y : Point d), ‖((fun z => w z.1) * fun p => gaussianSpectrum d p.1 ‖p.2‖) (x, y)‖) t
    simpa [abs_of_pos (gaussianSpectrum_pos ht _)] using (each ht |w t|).eq 0
  refine ⟨joint.integral_prod_right, fun r => ?_⟩
  --> r : Point d  ⊢ … = ∫ (k : Point d), (∫ (t : ℝ) in Ioi 0, w t * gaussianSpectrum d t ‖k‖) * cos ⟪k, r⟫
  simp only [← integral_mul_const]
  --> ⊢ … = ∫ (k : Point d), ∫ (a : ℝ) in Ioi 0, w a * gaussianSpectrum d a ‖k‖ * cos ⟪k, r⟫
  have waves := integrable_mul_cos_comp (θ := fun p => ⟪p.2, r⟫) joint (by fun_prop)
  --> waves : Integrable (fun a => w a.1 * gaussianSpectrum d a.1 ‖a.2‖ * cos ⟪a.2, r⟫) ((volume.restrict (Ioi 0)).prod volume)
  rw [← integral_integral_swap (f := fun t k => w t * gaussianSpectrum d t ‖k‖ * cos ⟪k, r⟫) waves]
  --> ⊢ … = ∫ (x : ℝ) in Ioi 0, ∫ (y : Point d), w x * gaussianSpectrum d x ‖y‖ * cos ⟪y, r⟫
  exact integral_congr_ae (pos.mono fun t ht => (each ht (w t)).eq r)

-- Left out here: 8 repetitive declarations (raisedKernel, continuous_raisedKernel, isPositiveType_raisedKernel_sub, …, of_raisedKernel_le).
end Jellium.Ground
end Ground.Softening
section Ground.Coupling
open Filter MeasureTheory Set Topology
namespace Jellium.Ground
variable {d : ℕ} (e : Fin d → Point d) (V : Obs (Point d) ℝ) (g : ℝ)

/-- A ground state of a neutral piece of jellium, with the interaction `g V`. -/
structure Sample where
  /-- The number of cells along each edge. -/
  n : ℕ
  /-- The ground state. -/
  state : GroundState (axes d (n ^ d)) (g • jellium (backgroundCharge e n) (n ^ d) V)

variable {e V g} in
/-- The mean of `W`. -/
noncomputable def Sample.potential (s : Sample e V g) : ℝ :=
  s.state.mean (jellium (backgroundCharge e s.n) (s.n ^ d) V)

/-- Large samples with a bounded energy per particle. Others need no lower bound. -/
def bulk : Filter (Sample e V g) :=
  ⨆ B : ℝ, comap Sample.n atTop ⊓ 𝓟 {s | s.state.kinetic + g * s.potential ≤ s.n ^ d * B}

/-- In the ground states of large samples, `κ T + g W` is at least `c` per particle. -/
def Certified (κ c : ℝ) : Prop :=
  ∀ δ > 0, ∀ᶠ s in bulk e V g, s.n ^ d * (c - δ) ≤ κ * s.state.kinetic + g * s.potential

/-- In all states of large samples, `T + g W` is at least `b` per particle. -/
def GasAtLeast (b : ℝ) : Prop :=
  ∀ δ > 0, ∀ᶠ n : ℕ in atTop,
    HasFloor (axes d (n ^ d)) ⇑(g • jellium (backgroundCharge e n) (n ^ d) V) (n ^ d * (b - δ))

variable {e V g} {g' κ a b c δ : ℝ}

theorem eventually_bulk {P : Sample e V g → Prop} : (∀ᶠ s in bulk e V g, P s) ↔
    ∀ B : ℝ, ∀ᶠ n in atTop, ∀ s : Sample e V g, s.n = n →
      s.state.kinetic + g * s.potential ≤ s.n ^ d * B → P s := by
  simp only [bulk, eventually_iSup, eventually_inf_principal, eventually_comap, mem_ofPred_eq]

theorem Sample.tendsto_n : Tendsto Sample.n (bulk e V g) atTop :=
  tendsto_iSup.2 fun _ => tendsto_inf_left tendsto_comap

/-! ## The edge of a sample does not matter -/

/-- Few electrons are stray. -/
theorem IsConfining.eventually_mean_le (h : IsConfining e V) (hg : 0 < g) (D K : ℝ) (hδ : 0 < δ) :
    ∀ᶠ s in bulk e V g, ∀ (f : Obs _ ℝ) (c : ℝ),
      (∀ x, f x ≤ c + K * strayCount (container e s.n) D x) → s.state.mean f ≤ c + s.n ^ d * δ := by
  obtain ⟨C, h⟩ := h
  --> C : ℝ
  --> h : ∀ (D K : ℝ), ∀ᶠ (n : ℕ) in atTop, ∀ (x : Config d (n ^ d)), K * ↑(strayCount (container e n) D x) - C * ↑n ^ d ≤ jelliumEnergy (⇑V) (backgroundCharge e n) x
  refine eventually_bulk.2 fun B => ?_
  --> B : ℝ
  --> ⊢ ∀ᶠ (n : ℕ) in atTop, ∀ (s : Sample e V g), s.n = n → s.state.kinetic + g * s.potential ≤ ↑s.n ^ d * B → …
  obtain ⟨θ, hθ, small⟩ := exists_pos_mul_lt hδ (B / g + C)
  --> θ : ℝ;  hθ : 0 < θ;  small : (B / g + C) * θ < δ
  filter_upwards [h D (K / θ)]
  --> ⊢ ∀ (a : ℕ), (∀ (x : Config d (a ^ d)), K / θ * ↑(strayCount (container e a) D x) - C * ↑a ^ d ≤ jelliumEnergy (⇑V) (backgroundCharge e a) x) → ∀ (s : Sample e V g), s.n = a → …
  rintro _ h s rfl energy f c le
  --> s : Sample e V g
  --> h : ∀ (x : Config d (s.n ^ d)), K / θ * ↑(strayCount (container e s.n) D x) - C * ↑s.n ^ d ≤ jelliumEnergy (⇑V) (backgroundCharge e s.n) x
  --> energy : s.state.kinetic + g * s.potential ≤ ↑s.n ^ d * B;  f : Obs (Config d (s.n ^ d)) ℝ;  c : ℝ
  --> le : ∀ (x : Config d (s.n ^ d)), f x ≤ c + K * ↑(strayCount (container e s.n) D x)
  have low : s.potential ≤ s.n ^ d * B / g :=
    (le_div_iff₀' hg).2 (by linarith [s.state.kinetic_nonneg])
  have := s.state.mean_le (f := f - θ • jellium (backgroundCharge e s.n) _ V)
    (c := c + θ * C * s.n ^ d) fun x => by
      --> x : Config d (s.n ^ d)
      --> ⊢ (f - θ • jellium (backgroundCharge e s.n) (s.n ^ d) V) x ≤ c + θ * C * ↑s.n ^ d
      grw [sub_apply, smul_apply, smul_eq_mul, jellium_apply, ← h x, le x]
      --> ⊢ c + K * ↑(strayCount (container e s.n) D x) - θ * (K / θ * ↑(strayCount (container e s.n) D x) - C * ↑s.n ^ d) ≤ c + θ * C * ↑s.n ^ d
      exact le_of_eq (by field)
  --> this : s.state.mean (f - θ • jellium (backgroundCharge e s.n) (s.n ^ d) V) ≤ c + θ * C * ↑s.n ^ d
  grw [map_sub, map_smul, smul_eq_mul, ← Sample.potential, low] at this
  --> this : s.state.mean f - θ * (↑s.n ^ d * B / g) ≤ c + θ * C * ↑s.n ^ d
  grw [← small]
  --> ⊢ s.state.mean f ≤ c + ↑s.n ^ d * ((B / g + C) * θ)
  linear_combination this

/-- In the mean fourth power, the particles feel an integrable kernel as if the background were
infinite. -/
theorem IsConfining.eventually_ambient (h : IsConfining e V) (hg : 0 < g) {w : Obs (Point d) ℝ}
    (int : Integrable w) (hδ : 0 < δ) : ∀ᶠ s in bulk e V g, s.state.mean (∑ i,
      (ambient (backgroundCharge e s.n) i w - ((∫ r, w r) / cellVolume e) • 1) ^ 4) ≤
        s.n ^ d * δ := by
  have hρ : 0 ≤ (cellVolume e)⁻¹ := inv_nonneg.2 (abs_nonneg _)
  obtain ⟨D, inside⟩ :=
    (eventually_chargePotential_inside hρ int (show 0 < √√(δ / 2) by positivity)).exists
  --> D : ℝ
  --> inside : ∀ (S : Set (Point d)) (r : Point d), MeasurableSet S → Metric.ball r D ⊆ S → |chargePotential (⇑w) (uniformCharge (cellVolume e)⁻¹ S) r - (cellVolume e)⁻¹ * ∫ (u : Point d), w u| ≤ √√(δ / 2)
  filter_upwards [h.eventually_mean_le hg D (((cellVolume e)⁻¹ * ∫ r, |w r|) ^ 4) (half_pos hδ)]
    with s few
  --> s : Sample e V g
  --> few : ∀ (f : Obs (Config d (s.n ^ d)) ℝ) (c : ℝ), (∀ (x : Config d (s.n ^ d)), f x ≤ c + ((cellVolume e)⁻¹ * ∫ (r : Point d), |w r|) ^ 4 * ↑(strayCount (container e s.n) D x)) → s.state.mean f ≤ c + ↑s.n ^ d * (δ / 2)
  refine (few _ ((s.n ^ d : ℕ) * (δ / 2)) fun x => ?_).trans_eq (by push_cast; /-> ⊢ ↑s.n ^ d * (δ / 2) + ↑s.n ^ d * (δ / 2) = ↑s.n ^ d * δ -/ ring)
  --> x : Config d (s.n ^ d)
  --> ⊢ … x ≤ ↑(s.n ^ d) * (δ / 2) + ((cellVolume e)⁻¹ * ∫ (r : Point d), |w r|) ^ 4 * ↑(strayCount (container e s.n) D x)
  have hΛ := (isCompact_container e s.n).measurableSet
  --> hΛ : MeasurableSet (container e s.n)
  refine le_trans ?_ <| sum_le_strayCount (φ := fun r =>
    |chargePotential w (backgroundCharge e s.n) r - (cellVolume e)⁻¹ * ∫ r, w r| ^ 4)
    (fun r hr => ?_) (fun r _ => ?_) x
  --> ⊢ … ≤ ∑ i, |chargePotential (⇑w) (backgroundCharge e s.n) (x i) - (cellVolume e)⁻¹ * ∫ (r : Point d), w r| ^ 4
  · simp [ambient_apply, chargePotential, div_eq_inv_mul, pow_abs_two_mul (n := 2)]
  --> r : Point d;  hr : Metric.ball r D ⊆ container e s.n
  --> ⊢ |chargePotential (⇑w) (backgroundCharge e s.n) r - (cellVolume e)⁻¹ * ∫ (r : Point d), w r| ^ 4 ≤ δ / 2
  · grw [inside _ r hΛ hr, pow_mul _ 2 2, Real.sq_sqrt (by positivity),
      Real.sq_sqrt (by positivity)]
  --> r : Point d;  x✝ : ¬Metric.ball r D ⊆ container e s.n
  --> ⊢ |chargePotential (⇑w) (backgroundCharge e s.n) r - (cellVolume e)⁻¹ * ∫ (r : Point d), w r| ^ 4 ≤ δ / 2 + …
  · grw [abs_chargePotential_sub hρ int hΛ, abs_chargePotential_le hρ int]
    --> ⊢ ((cellVolume e)⁻¹ * ∫ (u : Point d), |w u|) ^ 4 ≤ δ / 2 + ((cellVolume e)⁻¹ * ∫ (r : Point d), |w r|) ^ 4
    linarith

/-! ## From certificates to bounds -/

theorem Certified.of_weight_le (h : Certified e V g κ c) (le : κ ≤ a) : Certified e V g a c :=
  fun δ hδ => (h δ hδ).mono fun s h => by
    --> ⊢ ↑s.n ^ d * (c - δ) ≤ a * s.state.kinetic + g * s.potential
    linarith [mul_le_mul_of_nonneg_right le s.state.kinetic_nonneg]

/-- It is enough to bound the energy of ground states. -/
theorem Certified.gasAtLeast (h : Certified e V g 1 b) : GasAtLeast e V g b := fun δ hδ => by
  --> ⊢ ∀ᶠ (n : ℕ) in atTop, HasFloor (⇑(axes d (n ^ d))) (⇑(g • jellium (backgroundCharge e n) (n ^ d) V)) (↑n ^ d * (b - δ))
  filter_upwards [eventually_bulk.1 (h δ hδ) (b - δ)] with n h
  --> n : ℕ
  --> h : ∀ (s : Sample e V g), s.n = n → s.state.kinetic + g * s.potential ≤ ↑s.n ^ d * (b - δ) → ↑s.n ^ d * (b - δ) ≤ 1 * s.state.kinetic + g * s.potential
  let s : Sample e V g := ⟨n, Classical.ofNonempty⟩
  refine s.state.hasFloor.mono fun _ => sub_le_sub_left ?_ _
  --> x✝ : Config d (s.n ^ d)
  --> ⊢ ↑n ^ d * (b - δ) ≤ s.state.energy (g • jellium (backgroundCharge e s.n) (s.n ^ d) V)
  simp only [one_mul, Ensemble.energy, map_smul] at h ⊢
  --> h : ∀ (s : Sample e V g), s.n = n → … → ↑s.n ^ d * (b - δ) ≤ s.state.kinetic + g * s.potential
  --> ⊢ ↑n ^ d * (b - δ) ≤ s.state.kinetic + g • s.state.mean (jellium (backgroundCharge e s.n) (s.n ^ d) V)
  exact (le_total _ _).elim id (h s rfl)

/-- **One step down in the coupling.** The ground state at `g` is a trial state at `g'`. This is the
implicit Euler step for `κ E - (κ - 1) g E' = c`. -/
theorem GasAtLeast.step (prev : GasAtLeast e V g' b) (h : Certified e V g κ c) (hg : 0 ≤ g)
    (lt : g < g') (hκ : 1 ≤ κ) (le : (κ * g' - g) * a ≤ (g' - g) * c + (κ - 1) * g * b) :
    GasAtLeast e V g a := Certified.gasAtLeast fun δ hδ => by
  --> ⊢ ∀ᶠ (s : Sample e V g) in bulk e V g, ↑s.n ^ d * (a - δ) ≤ 1 * s.state.kinetic + g * s.potential
  filter_upwards [h δ hδ, Sample.tendsto_n.eventually (prev δ hδ)] with s now floor
  --> s : Sample e V g;  now : ↑s.n ^ d * (c - δ) ≤ κ * s.state.kinetic + g * s.potential
  --> floor : HasFloor (⇑(axes d (s.n ^ d))) (⇑(g' • jellium (backgroundCharge e s.n) (s.n ^ d) V)) (↑s.n ^ d * (b - δ))
  have before := s.state.le_energy floor
  --> before : ↑s.n ^ d * (b - δ) ≤ s.state.energy (g' • jellium (backgroundCharge e s.n) (s.n ^ d) V)
  rw [Ensemble.energy, map_smul, smul_eq_mul, ← Sample.potential] at before
  --> before : ↑s.n ^ d * (b - δ) ≤ s.state.kinetic + g' * s.potential
  have := sub_pos.2 lt
  --> this : 0 < g' - g
  have := sub_nonneg.2 hκ
  --> this : 0 ≤ κ - 1
  refine le_of_mul_le_mul_left ?_ (show 0 < κ * (g' - g) + (κ - 1) * g by positivity)
  --> ⊢ (κ * (g' - g) + (κ - 1) * g) * (↑s.n ^ d * (a - δ)) ≤ (κ * (g' - g) + (κ - 1) * g) * (1 * s.state.kinetic + g * s.potential)
  linear_combination (g' - g) * now + (κ - 1) * g * before + (s.n : ℝ) ^ d * le +
    (κ - 1) * (g' - g) * (s.n : ℝ) ^ d * hδ.le

/-- **The reduction.** A bound for a softened interaction gives one for the electron gas. -/
theorem GasAtLeast.energyAtLeast (h : GasAtLeast e V 1 b) (hd : 2 ≤ d) (he : 0 < cellVolume e)
    (soft : IsSoftening e V) (up : ℕ → ℕ)
    (lt : a < b - (∫ r, coulombKernel r - V r) / (2 * cellVolume e)) : EnergyAtLeast e up a := by
  have : NeZero d := ⟨by omega⟩
  have core (r) (hr : r ≠ 0) := abs_of_nonneg (sub_nonneg.2 (soft.le r hr))
  --> core : ∀ (r : Point d), r ≠ 0 → |coulombKernel r - V r| = coulombKernel r - V r
  rw [← integral_congr_ae ((Measure.ae_ne _ 0).mono core)] at lt
  --> lt : a < b - (∫ (a : Point d), |coulombKernel a - V a|) / (2 * cellVolume e)
  obtain ⟨c, cost, room⟩ := exists_between (lt_sub_comm.1 lt)
  --> c : ℝ;  cost : (∫ (a : Point d), |coulombKernel a - V a|) / (2 * cellVolume e) < c;  room : c < b - a
  filter_upwards [h _ (sub_pos.2 room), eventually_le_jelliumEnergy he soft.integrable.abs
    (fun _ => abs_nonneg _) cost] with n floor gap ψ hψ
  --> n : ℕ
  --> floor : HasFloor (⇑(axes d (n ^ d))) (⇑(1 • jellium (backgroundCharge e n) (n ^ d) V)) (↑n ^ d * (b - (b - a - c)))
  --> gap : ∀ (x : Config d (n ^ d)), -(↑n ^ d * c) ≤ jelliumEnergy (fun a => |(coulombKernel - ⇑V) a|) (backgroundCharge e n) x
  --> ψ : Config d (n ^ d) → ℝ;  hψ : IsFermiState (up (n ^ d)) ψ
  --> ⊢ ↑n ^ d * a ≤ meanEnergy (coulombEnergy e n) ψ
  refine floor.le_meanEnergy hd (locallyIntegrable_coulombEnergy hd he n)
    (ae_injective_config.mono fun x hx => ?_) hψ.1 hψ.2.1 hψ.2.2.2
  --> x : Config d (n ^ d);  hx : Function.Injective x
  --> ⊢ (1 • jellium (backgroundCharge e n) (n ^ d) V) x - ↑n ^ d * (b - (b - a - c)) ≤ coulombEnergy e n x - ↑n ^ d * a
  rw [one_smul, jellium_apply, coulombEnergy_eq_jelliumEnergy he,
    jelliumEnergy_eq_add (u := coulombKernel) (fun r hr => by simp [core r hr])
      (map_continuous V).locallyIntegrable soft.integrable.abs.locallyIntegrable
      (isCompact_container e n) hx]
  --> ⊢ jelliumEnergy (⇑V) (backgroundCharge e n) x - ↑n ^ d * (b - (b - a - c)) ≤ jelliumEnergy (⇑V) (uniformCharge (cellVolume e)⁻¹ (container e n)) x + jelliumEnergy (fun a => |(coulombKernel - ⇑V) a|) (uniformCharge (cellVolume e)⁻¹ (container e n)) x - ↑n ^ d * a
  linarith [gap x]

-- Left out here: 18 repetitive declarations (heading, norm_heading, integral_polar, …, map).
end Jellium.Ground
end Ground.Coupling
section Calculus.Wirtinger
open scoped ComplexConjugate
namespace Jellium.Ground
variable {α E F 𝕜 𝕜' : Type*} [NormedAddCommGroup E] [NormedSpace ℝ E] [NormedAddCommGroup F]
  [NormedSpace ℝ F] [RCLike 𝕜] [RCLike 𝕜'] {k : ℕ}

theorem IsTameTo.cexp {f : α → E → ℂ} (h : IsTameTo k f) :
    IsTameTo k fun a x => Complex.exp (f a x) := by
  induction k with
  | zero =>
    --> h : IsTameTo 0 f  ⊢ IsTameTo 0 fun a x => Complex.exp (f a x)
    exact ⟨_, fun a x => (Complex.norm_exp_le_exp_norm _).trans
      (Real.exp_le_exp.2 (h.choose_spec a x))⟩
  | succ k ih =>
    --> ih : IsTameTo k f → IsTameTo k fun a x => Complex.exp (f a x);  h : IsTameTo (k + 1) f
    --> ⊢ IsTameTo (k + 1) fun a x => Complex.exp (f a x)
    exact (ih h.of_succ).succ (fun a x => (h.hasFDerivAt a x).cexp)
      fun y => (ih h.of_succ).mul (h.2.2 y)

-- Left out here: 13 repetitive declarations (map, map_apply, deriv_map, …, deriv_neg).
namespace Obs
variable (f : Obs E ℂ) (x y : E)

/-- The exponential. -/
protected noncomputable def exp : Obs E ℂ := ⟨_, fun k => (f.isTame Unit k).cexp⟩

theorem exp_apply : f.exp x = Complex.exp (f x) := rfl

theorem deriv_exp : ∂[y] f.exp = f.exp * ∂[y] f :=
  ext fun x => congr($((f.differentiable x).hasFDerivAt.cexp.fderiv) y)

end Obs

end Jellium.Ground

namespace Jellium.Calculus

open Ground Obs

variable {E : Type*} [NormedAddCommGroup E] [NormedSpace ℝ E] (L L' : Point 2 →L[ℝ] E) (t t' : ℕ)
  (f : Obs E ℂ)

/-- The derivative `∂/∂x + (-1) ^ t i ∂/∂y` along the plane `L`. -/
noncomputable def wirtinger : Derivation ℂ (Obs E ℂ) (Obs E ℂ) :=
  ∂[L (.single 0 1)] + ((-1) ^ t * Complex.I) • ∂[L (.single 1 1)]

theorem wirtinger_apply :
    wirtinger L t f = ∂[L (.single 0 1)] f + ((-1) ^ t * Complex.I) • ∂[L (.single 1 1)] f := rfl

@[simp] theorem wirtinger_mod : wirtinger L (t % 2) = wirtinger L t := by
  simp only [wirtinger, ← neg_one_pow_eq_pow_mod_two]

theorem star_wirtinger : star (wirtinger L t f) = wirtinger L (t + 1) (star f) := by
  simp [wirtinger_apply, pow_succ]

theorem wirtinger_exp : wirtinger L t f.exp = f.exp * wirtinger L t f := by
  simp [wirtinger_apply, Obs.deriv_exp, mul_add]

-- Left out here: 17 repetitive declarations (wirtinger_comm, Kernel, coord, …, monomial).
end Jellium.Calculus
end Calculus.Wirtinger
section Calculus.Kernel
open Finset
open scoped ComplexConjugate RealInnerProductSpace
namespace Jellium.Calculus
open Ground Obs
variable (r y : Point 2) (t m n p q seed a : ℕ) (K : Kernel)

theorem ladder_monomial (b : ℕ) : ladder 0 (monomial p a b) =
    (b - a - p / 2 : ℂ) • monomial (p + 2) (a + 1) b +
      (2 * b : ℂ) • monomial (p + 6) a (b - 1) := …  -- left out, as it's proved elsewhere

-- Left out here: 15 repetitive declarations (jet, jet_zero, jet_jet, …, radial).
variable (low length : ℕ) (w : ℕ → ℝ)

@[simp] theorem star_radial : star (radial seed low length w) = radial seed low length w := by
  have : star radix = radix := ext fun _ => Complex.conj_ofReal _
  simp [radial, mode, star_jet, this, -Complex.coe_smul]

-- Left out here: 13 repetitive declarations (jet_radial_apply, jet_radial_neg, origin, …, form).
end Jellium.Calculus
end Calculus.Kernel
section Calculus.Form
open Finset Real
open scoped ComplexConjugate
namespace Jellium.Calculus
variable {φ ψ : ℝ}
variable {n : ℕ} {M M' : ℕ → ℕ → ℕ → ℂ} {u v u' v' : ℕ → ℂ}

theorem form_congr (h : ∀ a < n, ∀ b < n, ∀ t < 2, M a b t = M' a b t) (hu : ∀ a < n, u a = u' a)
    (hv : ∀ a < n, v a = v' a) : form n M u v = form n M' u' v' :=
  sum_congr rfl fun a ha => sum_congr rfl fun b hb => by
    --> ⊢ (u a * (M a b 0 * (starRingEnd ℂ) (v b) + M a b 1 * v b)).re = (u' a * (M' a b 0 * (starRingEnd ℂ) (v' b) + M' a b 1 * v' b)).re
    simp_all only [mem_range, two_pos, one_lt_two]

theorem form_sum (s : Finset ℕ) (w : ℕ → ℝ) (M : ℕ → ℕ → ℕ → ℕ → ℂ) :
    ∑ l ∈ s, w l * form n (M l) u v = form n (fun a b t => ∑ l ∈ s, w l * M l a b t) u v := by
  simp only [form, mul_sum, sum_mul, ← sum_add_distrib, Complex.re_sum, sum_comm (s := s),
    ← Complex.re_ofReal_mul]
  --> ⊢ ∑ x ∈ range n, ∑ y ∈ range n, ∑ x_1 ∈ s, (↑(w x_1) * (u x * (M x_1 x y 0 * (starRingEnd ℂ) (v y) + M x_1 x y 1 * v y))).re = ∑ x ∈ range n, ∑ x_1 ∈ range n, ∑ i ∈ s, (u x * (↑(w i) * M i x x_1 0 * (starRingEnd ℂ) (v x_1) + ↑(w i) * M i x x_1 1 * v x_1)).re
  congr! 4
  --> a✝² : x✝² ∈ range n;  a✝¹ : x✝¹ ∈ range n;  a✝ : x✝ ∈ s
  --> ⊢ ↑(w x✝) * (u x✝² * (M x✝ x✝² x✝¹ 0 * (starRingEnd ℂ) (v x✝¹) + M x✝ x✝² x✝¹ 1 * v x✝¹)) = u x✝² * (↑(w x✝) * M x✝ x✝² x✝¹ 0 * (starRingEnd ℂ) (v x✝¹) + ↑(w x✝) * M x✝ x✝² x✝¹ 1 * v x✝¹)
  ring

/-- The form with separate vectors in its two terms. -/
def crossForm (n : ℕ) (M : ℕ → ℕ → ℕ → ℂ) (u v w : ℕ → ℂ) : ℝ :=
  ∑ a ∈ range n, ∑ b ∈ range n, (u a * (M a b 0 * conj (v b) + M a b 1 * w b)).re

theorem crossForm_add_crossForm : crossForm n M u v v' + crossForm n M u' v' v =
    (form n M (u + u') (v + v') + form n M (Complex.I • (u - u')) (Complex.I • (v - v'))) / 2 := by
  simp only [crossForm, form, ← sum_add_distrib, sum_div]
  congr! 2
  --> a✝¹ : x✝¹ ∈ range n;  a✝ : x✝ ∈ range n
  --> ⊢ (u x✝¹ * (M x✝¹ x✝ 0 * (starRingEnd ℂ) (v x✝) + M x✝¹ x✝ 1 * v' x✝)).re + (u' x✝¹ * (M x✝¹ x✝ 0 * (starRingEnd ℂ) (v' x✝) + M x✝¹ x✝ 1 * v x✝)).re = (((u + u') x✝¹ * (M x✝¹ x✝ 0 * (starRingEnd ℂ) ((v + v') x✝) + M x✝¹ x✝ 1 * (v + v') x✝)).re + ((Complex.I • (u - u')) x✝¹ * (M x✝¹ x✝ 0 * (starRingEnd ℂ) ((Complex.I • (v - v')) x✝) + M x✝¹ x✝ 1 * (Complex.I • (v - v')) x✝)).re) / 2
  simp
  ring

-- Left out here: 6 repetitive declarations (psd_of_scaled, entrySpin, form_nonneg, …, value).
end Jellium.Calculus
end Calculus.Form
section Calculus.Bezier
open Finset Numerics Polynomial Real
open scoped Nat
namespace Jellium.Calculus

/-- The generating function of Krawtchouk's polynomials. It takes powers to Bézier's basis, and
products of sines and cosines to Fourier's. -/
noncomputable def halves (a b : ℕ) : ℝ[X] := (C 2⁻¹ * (X - 1)) ^ a * (C 2⁻¹ * (X + 1)) ^ b

theorem natDegree_halves_le (a b : ℕ) : (halves a b).natDegree ≤ a + b := by
  unfold halves
  --> ⊢ ((C 2⁻¹ * (X - 1)) ^ a * (C 2⁻¹ * (X + 1)) ^ b).natDegree ≤ a + b
  compute_degree!

variable {d : ℕ} {τ : ℝ}

/-- A polynomial is an average of its control points. -/
theorem exists_bezier_weights (d : ℕ) (hτ : τ ∈ Set.Ico (-1) 1) : ∃ w : ℕ → ℝ, (∀ j, 0 ≤ w j) ∧
    ∀ k ≤ d, τ ^ k = ∑ j ∈ range (d + 1), w j * (halves k (d - k)).coeff j := by
  have right := sub_pos.2 hτ.2
  --> right : 0 < 1 - τ
  have left := neg_le_iff_add_nonneg.1 hτ.1
  --> left : 0 ≤ τ + 1
  refine ⟨fun j => (1 - τ) ^ d * ((τ + 1) / (1 - τ)) ^ j, fun j => by positivity, fun k hk => ?_⟩
  --> k : ℕ;  hk : k ≤ d
  --> ⊢ τ ^ k = ∑ j ∈ range (d + 1), (fun j => (1 - τ) ^ d * ((τ + 1) / (1 - τ)) ^ j) j * (halves k (d - k)).coeff j
  obtain ⟨m, rfl⟩ := Nat.exists_eq_add_of_le hk
  --> m : ℕ;  hk : k ≤ k + m
  --> ⊢ τ ^ k = ∑ j ∈ range (k + m + 1), (fun j => (1 - τ) ^ (k + m) * ((τ + 1) / (1 - τ)) ^ j) j * (halves k (k + m - k)).coeff j
  simp only [mul_comm _ (coeff _ _), Nat.add_sub_cancel_left]
  --> ⊢ τ ^ k = ∑ x ∈ range (k + m + 1), (halves k m).coeff x * ((1 - τ) ^ (k + m) * ((τ + 1) / (1 - τ)) ^ x)
  simp only [mul_left_comm (coeff _ _), ← mul_sum]
  --> ⊢ τ ^ k = (1 - τ) ^ (k + m) * ∑ i ∈ range (k + m + 1), (halves k m).coeff i * ((τ + 1) / (1 - τ)) ^ i
  rw [← eval_eq_sum_range' (Nat.lt_succ_of_le (natDegree_halves_le k m)), halves, eval_mul,
    eval_pow, eval_pow, pow_add, mul_mul_mul_comm, ← mul_pow, ← mul_pow]
  --> ⊢ τ ^ k = ((1 - τ) * eval ((τ + 1) / (1 - τ)) (C 2⁻¹ * (X - 1))) ^ k * ((1 - τ) * eval ((τ + 1) / (1 - τ)) (C 2⁻¹ * (X + 1))) ^ m
  convert (show τ ^ k = τ ^ k * 1 ^ m by simp) using 3 <;> simp <;> field

/-- Errors in a matrix cost no more than the sums of their rows. -/
theorem psd_of_near {n : ℕ} {A B E : ℕ → ℕ → ℝ} (near : ∀ a b, |A a b - B a b| ≤ E a b)
    (h : psd n fun a b => B a b - if a = b then (∑ c ∈ range n, (E a c + E c a)) / 2 else 0) :
    psd n A := …  -- left out, as it's much like another proof

/-- A matrix polynomial is positive if its control points are. -/
theorem psd_of_bezier {n : ℕ} {T : ℕ → ℕ → ℕ → ℝ} {E : ℕ → ℕ → ℝ} (hτ : τ ∈ Set.Ico (-1) 1)
    (h : ∀ j < d + 1, psd n fun a b => ∑ k ∈ range (d + 1),
      T k a b * (halves k (d - k)).coeff j - E a b * (halves 0 d).coeff j) :
    psd n fun a b => ∑ k ∈ range (d + 1), T k a b * τ ^ k - E a b := fun x => by
  obtain ⟨w, pos, eq⟩ := exists_bezier_weights d hτ
  --> w : ℕ → ℝ;  pos : ∀ (j : ℕ), 0 ≤ w j
  --> eq : ∀ k ≤ d, τ ^ k = ∑ j ∈ range (d + 1), w j * (halves k (d - k)).coeff j
  refine (sum_nonneg fun j hj => mul_nonneg (pos j) (h j (mem_range.1 hj) x)).trans_eq ?_
  --> ⊢ ∑ i ∈ range (d + 1), w i * ∑ i_1 ∈ range n, ∑ j ∈ range n, x i_1 * (fun a b => ∑ k ∈ range (d + 1), T k a b * (halves k (d - k)).coeff i - E a b * (halves 0 d).coeff i) i_1 j * x j = …
  simp only [mul_sum (range n), sum_comm (s := range (d + 1)) (t := range n)]
  --> ⊢ ∑ x_1 ∈ range n, ∑ y ∈ range n, ∑ x_2 ∈ range (d + 1), w x_2 * (x x_1 * (∑ k ∈ range (d + 1), T k x_1 y * (halves k (d - k)).coeff x_2 - E x_1 y * (halves 0 d).coeff x_2) * x y) = ∑ x_1 ∈ range n, ∑ x_2 ∈ range n, x x_1 * (∑ k ∈ range (d + 1), T k x_1 x_2 * τ ^ k - E x_1 x_2) * x x_2
  congr! 2 with a - b
  --> a b : ℕ;  a✝ : b ∈ range n
  --> ⊢ ∑ x_1 ∈ range (d + 1), w x_1 * (x a * (∑ k ∈ range (d + 1), T k a b * (halves k (d - k)).coeff x_1 - E a b * (halves 0 d).coeff x_1) * x b) = x a * (∑ k ∈ range (d + 1), T k a b * τ ^ k - E a b) * x b
  conv_rhs => rw [← mul_one (E a b), ← pow_zero τ, eq 0 d.zero_le,
    sum_congr rfl fun k hk => by rw [eq k (mem_range_succ_iff.1 hk), mul_sum], sum_comm, mul_sum,
    ← sum_sub_distrib, mul_sum, sum_mul]
  --> ⊢ … = ∑ i ∈ range (d + 1), x a * (∑ x ∈ range (d + 1), T x a b * (w i * (halves x (d - x)).coeff i) - E a b * (w i * (halves 0 (d - 0)).coeff i)) * x b
  simp only [mul_left_comm _ (w _), ← mul_sum]
  --> ⊢ … = ∑ x_1 ∈ range (d + 1), x a * (w x_1 * ∑ i ∈ range (d + 1), T i a b * (halves i (d - i)).coeff x_1 - w x_1 * (E a b * (halves 0 (d - 0)).coeff x_1)) * x b
  exact sum_congr rfl fun j _ => by rw [Nat.sub_zero]; /-> j : ℕ;  x✝ : j ∈ range (d + 1)  ⊢ w j * (x a * (∑ k ∈ range (d + 1), T k a b * (halves k (d - k)).coeff j - E a b * (halves 0 d).coeff j) * x b) = x a * (w j * ∑ i ∈ range (d + 1), T i a b * (halves i (d - i)).coeff j - w j * (E a b * (halves 0 d).coeff j)) * x b -/ ring

/-! ## Taylor's theorem -/

/-- The remainder of the exponential series. -/
noncomputable def expRest (d : ℕ) (x : ℝ) : ℝ := exp x - ∑ k ∈ range (d + 1), x ^ k / k !

theorem abs_re_exp_sub_le (c : ℂ) {z : ℂ} {h : ℝ} (hz : ‖z‖ = h) (hτ : |τ| ≤ 1) :
    |(c * .exp (z * τ)).re - ∑ k ∈ range (d + 1), (c * z ^ k).re / k ! * τ ^ k| ≤
      expRest d h * ‖c‖ := …  -- left out, as it's much like another proof

theorem abs_exp_sub_taylor_le (x : ℝ) {h : ℝ} (hh : 0 ≤ h) (hτ : |τ| ≤ 1) :
    |exp (x - h * τ) - ∑ k ∈ range (d + 1), (-h) ^ k / k ! * exp x * τ ^ k| ≤
      expRest d h * exp x := …  -- left out, as it's much like another proof

theorem abs_cos_sub_taylor_le (x : ℝ) {h : ℝ} (hh : 0 ≤ h) (hτ : |τ| ≤ 1) :
    |cos (x + h * τ) - ∑ k ∈ range (d + 1), h ^ k / k ! * cos (x + k * (π / 2)) * τ ^ k| ≤
      expRest d h := …  -- left out, as it's much like another proof

end Jellium.Calculus

end Calculus.Bezier

section Calculus.Profile

/-! # Kernels as trigonometric polynomials

If `‖z‖ = tan θ`, then `c = cos θ`, and a product of kernels is a trigonometric polynomial in `θ`.
Its Fourier coefficients are no larger than its values, so we can multiply kernels of high degree
without losing precision. -/

open Finset Polynomial Real

namespace Jellium.Calculus

open Crystal (heading)
open Ground

variable {θ φ : ℝ}

theorem exists_heading (r : Point 2) : ∃ φ, r = ‖r‖ • heading φ := by
  obtain ⟨z, rfl⟩ := Complex.orthonormalBasisOneI.repr.surjective r
  exact ⟨z.arg, by ext k; fin_cases k <;> simp [heading]⟩

theorem exists_tan_heading (r : Point 2) : ∃ θ ∈ Set.Ico 0 (π / 2), ∃ φ, r = tan θ • heading φ :=
  ⟨arctan ‖r‖, by simp [arctan_lt_pi_div_two], by simpa using exists_heading r⟩

theorem coord_heading (x : ℝ) :
    coord (x • heading φ) 0 = x * cis φ ∧ coord (x • heading φ) 1 = x * cis (-φ) := by
  simp [coord, heading, Complex.ext_iff, -Complex.ofReal_cos, -Complex.ofReal_sin]

theorem cos_pos_of_mem_quarter (hθ : θ ∈ Set.Ico 0 (π / 2)) : 0 < cos θ :=
  cos_pos_of_mem_Ioo ⟨by linarith [hθ.1, pi_pos], hθ.2⟩

theorem monomial_heading (hθ : θ ∈ Set.Ico 0 (π / 2)) (p a b : ℕ) :
    monomial p a b (tan θ • heading φ) =
      cis ((a - b) * φ) * (√(cos θ) ^ p * sin θ ^ (a + b) : ℝ) := …  -- left out, as it's much like another proof

/-- The kernel `K` has this spin, order and degree, and the coefficients of `P`. -/
structure Expands (K : Kernel) (spin : ℤ) (order degree : ℕ) (P : ℝ[X]) : Prop where
  natDegree_le : P.natDegree ≤ degree
  eq : ∀ θ ∈ Set.Ico 0 (π / 2), ∃ x : ℝ,
    x = cis (-(degree * θ + spin * (π / 2))) * aeval (cis (2 * θ)) P ∧
      ∀ φ, K (tan θ • heading φ) = cis (spin * φ) * (√(cos θ) ^ order * x : ℝ)

namespace Expands

variable {K K' : Kernel} {l l' : ℤ} {o o' d d' : ℕ} {P P' : ℝ[X]}

theorem one : Expands 1 0 0 0 1 := ⟨by simp, fun _ _ => ⟨1, by simp⟩⟩

theorem mul (h : Expands K l o d P) (h' : Expands K' l' o' d' P') :
    Expands (K * K') (l + l') (o + o') (d + d') (P * P') := by
  refine ⟨natDegree_mul_le_of_le h.1 h'.1, fun θ hθ => ?_⟩
  --> θ : ℝ;  hθ : θ ∈ Set.Ico 0 (π / 2)
  --> ⊢ ∃ x, ↑x = cis (-(↑(d + d') * θ + ↑(l + l') * (π / 2))) * (aeval (cis (2 * θ))) (P * P') ∧ ∀ (φ : ℝ), (K * K') (tan θ • heading φ) = cis (↑(l + l') * φ) * ↑(√(cos θ) ^ (o + o') * x)
  obtain ⟨x, hx, eq⟩ := h.eq θ hθ
  --> x : ℝ;  hx : ↑x = cis (-(↑d * θ + ↑l * (π / 2))) * (aeval (cis (2 * θ))) P
  --> eq : ∀ (φ : ℝ), K (tan θ • heading φ) = cis (↑l * φ) * ↑(√(cos θ) ^ o * x)
  obtain ⟨x', hx', eq'⟩ := h'.eq θ hθ
  --> x' : ℝ;  hx' : ↑x' = cis (-(↑d' * θ + ↑l' * (π / 2))) * (aeval (cis (2 * θ))) P'
  --> eq' : ∀ (φ : ℝ), K' (tan θ • heading φ) = cis (↑l' * φ) * ↑(√(cos θ) ^ o' * x')
  refine ⟨x * x', ?_, fun φ => ?_⟩
  --> ⊢ ↑(x * x') = cis (-(↑(d + d') * θ + ↑(l + l') * (π / 2))) * (aeval (cis (2 * θ))) (P * P')
  · push_cast [hx, hx', add_mul, neg_add, cis_add, map_mul]
    --> ⊢ cis (-(↑d * θ)) * cis (-(↑l * (π / 2))) * (aeval (cis (2 * θ))) P * (cis (-(↑d' * θ)) * cis (-(↑l' * (π / 2))) * (aeval (cis (2 * θ))) P') = cis (-(↑d * θ)) * cis (-(↑d' * θ)) * (cis (-(↑l * (π / 2))) * cis (-(↑l' * (π / 2)))) * ((aeval (cis (2 * θ))) P * (aeval (cis (2 * θ))) P')
    ring
  --> φ : ℝ  ⊢ (K * K') (tan θ • heading φ) = cis (↑(l + l') * φ) * ↑(√(cos θ) ^ (o + o') * (x * x'))
  · push_cast [mul_apply, eq, eq', add_mul, cis_add]
    --> ⊢ cis (↑l * φ) * (↑√(cos θ) ^ o * ↑x) * (cis (↑l' * φ) * (↑√(cos θ) ^ o' * ↑x')) = cis (↑l * φ) * cis (↑l' * φ) * (↑√(cos θ) ^ (o + o') * (↑x * ↑x'))
    ring

protected theorem sum {n : ℕ} {K : ℕ → Kernel} {P : ℕ → ℝ[X]} (w : ℕ → ℝ)
    (h : ∀ i < n, Expands (K i) l o d (P i)) :
    Expands (∑ i ∈ range n, (w i : ℂ) • K i) l o d (∑ i ∈ range n, w i • P i) := by
  simp only [← mem_range] at h
  --> h : ∀ i ∈ range n, Expands (K i) l o d (P i)
  refine ⟨natDegree_sum_le_of_forall_le _ _ fun i hi => (natDegree_smul_le ..).trans (h i hi).1,
    fun θ hθ => ?_⟩
  --> θ : ℝ;  hθ : θ ∈ Set.Ico 0 (π / 2)
  --> ⊢ ∃ x, ↑x = cis (-(↑d * θ + ↑l * (π / 2))) * (aeval (cis (2 * θ))) (∑ i ∈ range n, w i • P i) ∧ ∀ (φ : ℝ), (∑ i ∈ range n, ↑(w i) • K i) (tan θ • heading φ) = cis (↑l * φ) * ↑(√(cos θ) ^ o * x)
  choose! x hx eq using fun i hi => (h i hi).eq θ hθ
  --> x : ℕ → ℝ;  hx : ∀ i ∈ range n, ↑(x i) = cis (-(↑d * θ + ↑l * (π / 2))) * (aeval (cis (2 * θ))) (P i)
  --> eq : ∀ i ∈ range n, ∀ (φ : ℝ), (K i) (tan θ • heading φ) = cis (↑l * φ) * ↑(√(cos θ) ^ o * x i)
  refine ⟨∑ i ∈ range n, w i * x i, ?_, fun φ => ?_⟩
  --> ⊢ ↑(∑ i ∈ range n, w i * x i) = …
  · simp +contextual [hx, mul_sum, mul_left_comm]
  --> φ : ℝ
  --> ⊢ (∑ i ∈ range n, ↑(w i) • K i) (tan θ • heading φ) = cis (↑l * φ) * ↑(√(cos θ) ^ o * ∑ i ∈ range n, w i * x i)
  · simp +contextual only [_root_.sum_apply, smul_apply, eq]
    --> ⊢ ∑ x_1 ∈ range n, ↑(w x_1) • (cis (↑l * φ) * ↑(√(cos θ) ^ o * x x_1)) = …
    simp [mul_sum, mul_left_comm]

theorem pad (h : Expands K l o d P) (s : ℕ) : Expands K l o (d + 2 * s) (P * X ^ s) := by
  simpa using h.mul (K' := 1) (l' := 0) (o' := 0) (d' := 2 * s) (P' := X ^ s)
    ⟨by simp; omega, fun θ _ => ⟨1, by simp [cis_pow, ← cis_add, mul_assoc, mul_left_comm]⟩⟩

theorem value_eq {Q : Profile} (h : Expands K Q.spin Q.order Q.degree P)
    (coeff : ∀ j ≤ Q.degree, Q.coeff j = P.coeff j) (hθ : θ ∈ Set.Ico 0 (π / 2)) :
    K (tan θ • heading φ) = Q.value θ φ := by
  obtain ⟨x, hx, eq⟩ := h.eq θ hθ
  --> x : ℝ;  hx : ↑x = cis (-(↑Q.degree * θ + ↑Q.spin * (π / 2))) * (aeval (cis (2 * θ))) P
  --> eq : ∀ (φ : ℝ), K (tan θ • heading φ) = cis (↑Q.spin * φ) * ↑(√(cos θ) ^ Q.order * x)
  rw [eq, Profile.value, Profile.radial, ← Complex.ofReal_re x, hx,
    aeval_eq_sum_range' (Nat.lt_succ_of_le h.1), mul_sum, Complex.re_sum]
  --> ⊢ cis (↑Q.spin * φ) * ↑(√(cos θ) ^ Q.order * ∑ i ∈ range Q.degree.succ, (cis (-(↑Q.degree * θ + ↑Q.spin * (π / 2))) * P.coeff i • cis (2 * θ) ^ i).re) = cis (↑Q.spin * φ) * ↑(√(cos θ) ^ Q.order * ∑ j ∈ range (Q.degree + 1), Q.coeff j * cos ((2 * ↑j - ↑Q.degree) * θ - ↑Q.spin * (π / 2)))
  congr! 4 with j hj
  --> j : ℕ;  hj : j ∈ range (Q.degree + 1)  ⊢ (… * P.coeff j • cis (2 * θ) ^ j).re = …
  rw [coeff j (mem_range_succ_iff.1 hj), mul_smul_comm, cis_pow, ← cis_add, Complex.smul_re, cis_re]
  --> ⊢ P.coeff j • cos (-(↑Q.degree * θ + ↑Q.spin * (π / 2)) + ↑j * (2 * θ)) = P.coeff j * …
  congr 2
  --> ⊢ -(↑Q.degree * θ + ↑Q.spin * (π / 2)) + ↑j * (2 * θ) = (2 * ↑j - ↑Q.degree) * θ - ↑Q.spin * (π / 2)
  ring

end Expands

theorem expands_monomial (o e a b : ℕ) :
    Expands (monomial (o + 2 * e) a b) (a - b) o (a + b + e) ((-1 : ℝ) ^ b • halves (a + b) e) := by
  refine ⟨(natDegree_smul_le ..).trans (natDegree_halves_le ..), fun θ hθ =>
    ⟨sin θ ^ a * sin θ ^ b * cos θ ^ e, ?_, fun φ => ?_⟩⟩
  --> θ : ℝ;  hθ : θ ∈ Set.Ico 0 (π / 2)
  --> ⊢ ↑(sin θ ^ a * sin θ ^ b * cos θ ^ e) = cis (-(↑(a + b + e) * θ + ↑(↑a - ↑b) * (π / 2))) * (aeval (cis (2 * θ))) ((-1) ^ b • halves (a + b) e)
  · have euler : (2⁻¹ : ℝ) * (cis (2 * θ) - 1) = sin θ * cis (θ + π / 2) ∧
        (2⁻¹ : ℝ) * (cis (2 * θ) + 1) = cos θ * cis θ := by
      simp [Complex.ext_iff, -Complex.ofReal_cos, -Complex.ofReal_sin, cos_two_mul, sin_two_mul,
        cos_add, sin_add]
      --> ⊢ (2⁻¹ * (2 * cos θ ^ 2 - 1 - 1) = -(sin θ * sin θ) ∧ 2⁻¹ * (2 * sin θ * cos θ) = sin θ * cos θ) ∧ cos θ ^ 2 = cos θ * cos θ ∧ 2⁻¹ * (2 * sin θ * cos θ) = cos θ * sin θ
      grind [sin_sq_add_cos_sq θ]
    have phase : cis (-((a + b + e : ℕ) * θ + (a - b : ℤ) * (π / 2))) * cis (-π) ^ b *
        cis (θ + π / 2) ^ (a + b) * cis θ ^ e = cis 0 := by
      simp only [cis_pow, ← cis_add]
      --> ⊢ cis (-(↑(a + b + e) * θ + ↑(↑a - ↑b) * (π / 2)) + ↑b * -π + ↑(a + b) * (θ + π / 2) + ↑e * θ) = cis 0
      push_cast
      --> ⊢ cis (-((↑a + ↑b + ↑e) * θ + (↑a - ↑b) * (π / 2)) + ↑b * -π + (↑a + ↑b) * (θ + π / 2) + ↑e * θ) = cis 0
      ring_nf
    rw [cis_zero, show cis (-π) = (-1 : ℝ) by simp [Complex.ext_iff]] at phase
    --> phase : cis (-(↑(a + b + e) * θ + ↑(↑a - ↑b) * (π / 2))) * ↑(-1) ^ b * cis (θ + π / 2) ^ (a + b) * cis θ ^ e = 1
    simp only [halves, map_smul, map_mul, map_pow, map_add, map_sub, aeval_C, aeval_X, map_one,
      Complex.coe_algebraMap, euler, Complex.real_smul, Complex.ofReal_mul, Complex.ofReal_pow]
    --> ⊢ ↑(sin θ) ^ a * ↑(sin θ) ^ b * ↑(cos θ) ^ e = … * (↑(-1) ^ b * ((↑(sin θ) * cis (θ + π / 2)) ^ (a + b) * (↑(cos θ) * cis θ) ^ e))
    linear_combination -(sin θ : ℂ) ^ (a + b) * (cos θ : ℂ) ^ e * phase
  --> θ : ℝ;  hθ : θ ∈ Set.Ico 0 (π / 2);  φ : ℝ
  --> ⊢ (monomial (o + 2 * e) a b) (tan θ • heading φ) = cis (↑(↑a - ↑b) * φ) * ↑(√(cos θ) ^ o * (sin θ ^ a * sin θ ^ b * cos θ ^ e))
  · rw [monomial_heading hθ, pow_add, pow_mul, sq_sqrt (cos_pos_of_mem_quarter hθ).le]
    --> ⊢ cis ((↑a - ↑b) * φ) * ↑(√(cos θ) ^ o * cos θ ^ e * sin θ ^ (a + b)) = …
    push_cast
    --> ⊢ cis ((↑a - ↑b) * φ) * (↑√(cos θ) ^ o * Complex.cos ↑θ ^ e * Complex.sin ↑θ ^ (a + b)) = cis ((↑a - ↑b) * φ) * (↑√(cos θ) ^ o * (Complex.sin ↑θ ^ a * Complex.sin ↑θ ^ b * Complex.cos ↑θ ^ e))
    ring

/-- The Fourier coefficients of a jet of a mode, once its degree is reduced to `d`. -/
noncomputable def modeSeries (seed p q a d : ℕ) : ℝ[X] :=
  ∑ k ∈ range (min (p + a / 2) (q + a / 2) + 1),
    ((-1) ^ (q + k) * jetCoeff (seed + 4 * (a % 2)) (p + a / 2) (q + a / 2) k) •
      halves (p + a / 2 + (q + a / 2) - 2 * k) (d - (p + a / 2 + (q + a / 2) - 2 * k))

theorem expands_mode {seed p q a o d : ℕ} (hd : 2 * d + o = 4 * (p + q + a) + seed)
    (ho : o ≤ seed + 2 * (p + q) + 4 * ((a + 1) / 2)) :
    Expands (jet p q (mode seed a)) (p - q) o d (modeSeries seed p q a d) := by
  rw [jet_mode, jet_radix_pow, modeSeries, smul_sum]
  generalize hm : p + a / 2 = m, hn : q + a / 2 = n, hs : seed + 4 * (a % 2) = s
  --> m n s : ℕ;  hm : p + a / 2 = m;  hn : q + a / 2 = n;  hs : seed + 4 * (a % 2) = s
  --> ⊢ Expands (∑ x ∈ range (min m n + 1), (-1) ^ (a / 2) • ↑(jetCoeff s m n x) • monomial (s + 2 * (m + n) + 4 * x) (m - x) (n - x)) (↑p - ↑q) o d (∑ k ∈ range (min m n + 1), ((-1) ^ (q + k) * jetCoeff s m n k) • halves (m + n - 2 * k) (d - (m + n - 2 * k)))
  have each (k) (hk : k < min m n + 1) :
      Expands (monomial (s + 2 * (m + n) + 4 * k) (m - k) (n - k)) (p - q) o d
        ((-1 : ℝ) ^ (n - k) • halves (m + n - 2 * k) (d - (m + n - 2 * k))) := by
    convert expands_monomial o (d - (m + n - 2 * k)) (m - k) (n - k) using 1
    --> ⊢ monomial (s + 2 * (m + n) + 4 * k) (m - k) (n - k) = monomial (o + 2 * (d - (m + n - 2 * k))) (m - k) (n - k)
    exacts [by congr 1; omega, by omega, by omega, by congr 2; /-> ⊢ m + n - 2 * k = m - k + (n - k) -/ omega]
  convert Expands.sum (fun k => (-1) ^ (a / 2) * jetCoeff s m n k) each using 2 with k - k hk
  --> k : ℕ
  --> ⊢ (-1) ^ (a / 2) • ↑(jetCoeff s m n k) • monomial (s + 2 * (m + n) + 4 * k) (m - k) (n - k) = ↑((-1) ^ (a / 2) * jetCoeff s m n k) • monomial (s + 2 * (m + n) + 4 * k) (m - k) (n - k)
  · push_cast
    --> ⊢ … = ((-1) ^ (a / 2) * ↑(jetCoeff s m n k)) • …
    exact smul_smul ..
  --> k : ℕ;  hk : k ∈ range (min m n + 1)
  --> ⊢ … = ((-1) ^ (a / 2) * jetCoeff s m n k) • (-1) ^ (n - k) • halves (m + n - 2 * k) (d - (m + n - 2 * k))
  · rw [smul_smul, mul_right_comm, ← pow_add, neg_one_pow_congr (n := a / 2 + (n - k)) (by grind)]

-- Left out here: 30 repetitive declarations (harmonic, folded, radial_eq_sum, …, Charge).
end Jellium.Calculus
end Calculus.Profile
section Calculus.Roots
open Finset Function
namespace Jellium.Calculus
variable {N m n a b : ℕ} {ρ σ : ℕ → Charge N} {M : Type*}

/-- The roots up to `7` are distinct, starting with the background. The rest are unused. -/
structure IsLabelling (ρ : ℕ → Charge N) : Prop where
  eq_none {a : ℕ} : ρ a = none ↔ a = 0 ∨ 7 < a
  eq_iff {a b : ℕ} : a ≤ 7 → b ≤ 7 → (ρ a = ρ b ↔ a = b)

theorem IsLabelling.zero (h : IsLabelling ρ) : ρ 0 = none := h.eq_none.2 (.inl rfl)

theorem IsLabelling.exists_some (h : IsLabelling ρ) (a : ℕ) (ha : 0 < a ∧ a ≤ 7 := by omega) :
    ∃ i, ρ a = some i :=
  Option.ne_none_iff_exists'.1 (h.eq_none.not.2 (by omega))

theorem exists_isLabelling (hN : 8 ≤ N) : ∃ ρ : ℕ → Charge N, IsLabelling ρ :=
  ⟨fun a => if h : a = 0 ∨ 7 < a then none else some ⟨a, by omega⟩, by grind, by grind⟩

theorem finite_labellings : {ρ : ℕ → Charge N | IsLabelling ρ}.Finite :=
  .of_finite_image (f := fun ρ (a : Fin 8) => ρ a) (Set.toFinite _) fun _ hρ _ hσ eq =>
    funext fun a => (lt_or_ge a 8).elim (congrFun eq ⟨a, ·⟩) fun h =>
      (hρ.eq_none.2 (.inr h)).trans (hσ.eq_none.2 (.inr h)).symm

/-- The labellings that agree with `ρ` up to the root `n`. -/
noncomputable def fibre (n : ℕ) (ρ : ℕ → Charge N) : Finset (ℕ → Charge N) :=
  {σ ∈ finite_labellings.toFinset | ∀ a ≤ n, σ a = ρ a}

theorem mem_fibre : σ ∈ fibre n ρ ↔ IsLabelling σ ∧ ∀ a ≤ n, σ a = ρ a := by simp [fibre]

/-- `F` depends only on the roots up to `n`. -/
def Reaches (n : ℕ) (F : (ℕ → Charge N) → M) : Prop := ∀ ⦃ρ σ⦄, (∀ a ≤ n, ρ a = σ a) → F ρ = F σ

theorem Reaches.mono {F : (ℕ → Charge N) → M} (h : Reaches m F) (le : m ≤ n) : Reaches n F :=
  fun _ _ eq => h fun a ha => eq a (ha.trans le)

/-- A permutation of the electrons' labels that keeps those up to `n` together. -/
structure IsShuffle (n : ℕ) (f : ℕ → ℕ) : Prop where
  bijective : f.Bijective
  le_iff (a : ℕ) : (f a ≤ 0 ↔ a ≤ 0) ∧ (f a ≤ n ↔ a ≤ n) ∧ (f a ≤ 7 ↔ a ≤ 7)

theorem IsShuffle.isLabelling_comp {f : ℕ → ℕ} (h : IsShuffle n f) :
    IsLabelling (ρ ∘ f) ↔ IsLabelling ρ := by
  have iff (ρ : ℕ → Charge N) : IsLabelling ρ ↔ _ ∧ _ :=
    ⟨fun h => ⟨@h.1, @h.2⟩, fun h => ⟨h.1, h.2⟩⟩
  --> iff : ∀ (ρ : ℕ → Charge N), IsLabelling ρ ↔ (∀ {a : ℕ}, ρ a = none ↔ a = 0 ∨ 7 < a) ∧ ∀ {a b : ℕ}, a ≤ 7 → b ≤ 7 → (ρ a = ρ b ↔ a = b)
  rw [iff, iff]
  --> ⊢ ((∀ {a : ℕ}, (ρ ∘ f) a = none ↔ a = 0 ∨ 7 < a) ∧ ∀ {a b : ℕ}, a ≤ 7 → b ≤ 7 → ((ρ ∘ f) a = (ρ ∘ f) b ↔ a = b)) ↔ (∀ {a : ℕ}, ρ a = none ↔ a = 0 ∨ 7 < a) ∧ ∀ {a b : ℕ}, a ≤ 7 → b ≤ 7 → (ρ a = ρ b ↔ a = b)
  conv_rhs => rw [h.bijective.2.forall, h.bijective.2.forall₂]
  --> ⊢ … ↔ (∀ (x : ℕ), ρ (f x) = none ↔ f x = 0 ∨ 7 < f x) ∧ ∀ (x₁ x₂ : ℕ), f x₁ ≤ 7 → f x₂ ≤ 7 → (ρ (f x₁) = ρ (f x₂) ↔ f x₁ = f x₂)
  simp only [← not_le, ← Nat.le_zero, h.le_iff, h.bijective.1.eq_iff, comp]

variable [AddCommGroup M] {F G : (ℕ → Charge N) → M}

theorem IsShuffle.sum_comp {f : ℕ → ℕ} (h : IsShuffle n f) (F : (ℕ → Charge N) → M) :
    ∑ σ ∈ fibre n ρ, F (σ ∘ f) = ∑ σ ∈ fibre n (ρ ∘ f), F σ :=
  sum_bijective _ h.bijective.comp_right (fun σ => by
    --> ⊢ σ ∈ fibre n ρ ↔ σ ∘ f ∈ fibre n (ρ ∘ f)
    rw [mem_fibre, h.bijective.2.forall]
    --> ⊢ (IsLabelling σ ∧ ∀ (x : ℕ), f x ≤ n → σ (f x) = ρ (f x)) ↔ σ ∘ f ∈ fibre n (ρ ∘ f)
    simp only [mem_fibre, h.isLabelling_comp, h.le_iff, comp_apply]) fun _ _ => rfl

/-- The value of `F` if the root `n + 1` is the charge `i`, provided that no earlier root is. -/
def elsewhere (n : ℕ) (F : (ℕ → Charge N) → M) (ρ : ℕ → Charge N) (i : Charge N) : M :=
  if ∀ a ≤ n, ρ a ≠ i then F (update ρ (n + 1) i) else 0

theorem Reaches.elsewhere (h : Reaches (n + 1) F) : Reaches n (elsewhere n F) := fun ρ σ eq =>
  funext fun i => if_congr (by simp +contextual only [eq]) (h (by grind)) rfl

theorem IsLabelling.elsewhere_apply (h : IsLabelling ρ) (ha : a ≤ 7) :
    elsewhere n F ρ (ρ a) = if n < a then F (update ρ (n + 1) (ρ a)) else 0 :=
  if_congr ⟨fun ne => not_le.1 (ne a · rfl),
    fun lt b hb => (h.eq_iff (by omega) ha).not.2 (by omega)⟩ rfl rfl

/-- Values at the roots up to `n`, and at a typical other electron, give one at each charge. -/
theorem exists_extension {F : ℕ → (ℕ → Charge N) → M} (hn : n ≤ 5)
    (h : ∀ a < n + 2, Reaches (max n a) (F a))
    (last : ∀ ρ, IsLabelling ρ → F (n + 2) ρ = F (n + 1) (update ρ (n + 1) (ρ (n + 2)))) :
    ∃ B : (ℕ → Charge N) → Charge N → M, Reaches n B ∧
      ∀ ρ, IsLabelling ρ → ∀ a ≤ n + 2, F a ρ = B ρ (ρ a) := by
  refine ⟨fun ρ i => (∑ a ∈ range (n + 1), if ρ a = i then F a ρ else 0) +
    elsewhere n (F (n + 1)) ρ i, fun ρ σ eq => ?_, fun ρ hρ a ha => ?_⟩ <;> dsimp only
  --> ρ σ : ℕ → Charge N;  eq : ∀ a ≤ n, ρ a = σ a
  --> ⊢ (fun i => (∑ a ∈ range (n + 1), if ρ a = i then F a ρ else 0) + elsewhere n (F (n + 1)) ρ i) = fun i => (∑ a ∈ range (n + 1), if σ a = i then F a σ else 0) + elsewhere n (F (n + 1)) σ i
  · rw [((h (n + 1) (by simp)).mono (by simp)).elsewhere eq]
    --> ⊢ (fun i => … + elsewhere n (F (n + 1)) σ i) = …
    congr! 3 with i a ha
    --> i : Charge N;  a : ℕ;  ha : a ∈ range (n + 1)
    --> ⊢ (if ρ a = i then F a ρ else 0) = if σ a = i then F a σ else 0
    rw [eq a (by grind), (h a (by grind)).mono (by grind) eq]
  --> ρ : ℕ → Charge N;  hρ : IsLabelling ρ;  a : ℕ;  ha : a ≤ n + 2
  --> ⊢ F a ρ = (∑ a_1 ∈ range (n + 1), if ρ a_1 = ρ a then F a_1 ρ else 0) + elsewhere n (F (n + 1)) ρ (ρ a)
  · rw [hρ.elsewhere_apply (by omega),
      sum_congr rfl fun b hb => if_congr (hρ.eq_iff (by grind) (by omega)) rfl rfl]
    --> ⊢ F a ρ = (∑ b ∈ range (n + 1), if b = a then F b ρ else 0) + if n < a then F (n + 1) (update ρ (n + 1) (ρ a)) else 0
    obtain le | rfl | rfl : a ≤ n ∨ a = n + 1 ∨ a = n + 2 := by omega
    all_goals simp [*]

/-- A sum over the roots up to `n + 1`, of which the last stands for all the other electrons. -/
def spread (N n : ℕ) (F : ℕ → M) : M := ∑ a ∈ range (n + 2), (if n < a then N - n else 1) • F a

theorem spread_congr {F G : ℕ → M} (h : ∀ a < n + 2, F a = G a) : spread N n F = spread N n G :=
  sum_congr rfl fun a ha => by rw [h a (mem_range.1 ha)]

theorem sum_spread (hρ : IsLabelling ρ) (hn : n < 7) (B : Charge N → M) :
    ∑ σ ∈ fibre n ρ, spread N n (fun a => B (σ a)) = ∑ _ ∈ fibre n ρ, ∑ i, B i := by
  have inj : Set.InjOn ρ (range (n + 1)) := fun a ha b hb => (hρ.eq_iff (by grind) (by grind)).1
  set free := ((range (n + 1)).image ρ)ᶜ
  let swap (x : (ℕ → Charge N) × Charge N) := (Equiv.swap (x.1 (n + 1)) x.2 ∘ x.1, x.1 (n + 1))
  have twice (x) : swap (swap x) = x := by simp [swap, comp_def, Equiv.swap_comm x.2]
  have maps : ∀ x ∈ fibre n ρ ×ˢ free, swap x ∈ fibre n ρ ×ˢ free := by
    simp only [mem_product, mem_fibre, free, mem_compl, mem_image, mem_range_succ_iff, not_exists,
      not_and]
    --> ⊢ ∀ (x : (ℕ → Charge N) × Charge N), ((IsLabelling x.1 ∧ ∀ a ≤ n, x.1 a = ρ a) ∧ ∀ x_1 ≤ n, ¬ρ x_1 = x.2) → (IsLabelling (swap x).1 ∧ ∀ a ≤ n, (swap x).1 a = ρ a) ∧ ∀ x_1 ≤ n, ¬ρ x_1 = (swap x).2
    rintro ⟨σ, i⟩ ⟨⟨hσ, eq⟩, ne⟩
    --> σ : ℕ → Charge N;  i : Charge N;  ne : ∀ x ≤ n, ¬ρ x = (σ, i).2;  hσ : IsLabelling (σ, i).1
    --> eq : ∀ a ≤ n, (σ, i).1 a = ρ a
    --> ⊢ (IsLabelling (swap (σ, i)).1 ∧ ∀ a ≤ n, (swap (σ, i)).1 a = ρ a) ∧ ∀ x ≤ n, ¬ρ x = (swap (σ, i)).2
    have new (a) (ha : a ≤ n) := eq a ha ▸ (hσ.eq_iff (a := a) (by omega) hn).not.2 (by omega)
    --> new : ∀ a ≤ n, ¬ρ a = (σ, i).1 n.succ
    have fixed (a ha) := Equiv.swap_apply_of_ne_of_ne (new a ha) (ne a ha)
    --> fixed : ∀ a ≤ n, (Equiv.swap ((σ, i).1 n.succ) (σ, i).2) (ρ a) = ρ a
    refine ⟨⟨⟨.trans ?_ hσ.eq_none, fun ha hb => (Equiv.apply_eq_iff_eq _).trans (hσ.eq_iff ha hb)⟩,
      fun a ha => (congrArg _ (eq a ha)).trans (fixed a ha)⟩, new⟩
    --> ⊢ (swap (σ, i)).1 a✝ = none ↔ (σ, i).1 a✝ = none
    exact (Equiv.injective _).eq_iff' (hρ.zero ▸ fixed 0 n.zero_le)
  have key : ∑ x ∈ fibre n ρ ×ˢ free, B (x.1 (n + 1)) = ∑ x ∈ fibre n ρ ×ˢ free, B x.2 :=
    sum_nbij' swap swap maps maps (fun x _ => twice x) (fun x _ => twice x) fun _ _ => rfl
  simp only [sum_product] at key
  --> key : ∑ x ∈ fibre n ρ, ∑ x_1 ∈ free, B (x (n + 1)) = ∑ x ∈ fibre n ρ, ∑ x ∈ free, B x
  rw [← sum_add_sum_compl ((range (n + 1)).image ρ), sum_add_distrib, ← key, ← sum_add_distrib]
  --> ⊢ … = ∑ x ∈ fibre n ρ, (∑ i ∈ image ρ (range (n + 1)), B i + ∑ x_1 ∈ free, B (x (n + 1)))
  refine sum_congr rfl fun σ hσ => ?_
  --> σ : ℕ → Charge N;  hσ : σ ∈ fibre n ρ
  --> ⊢ (spread N n fun a => B (σ a)) = ∑ i ∈ image ρ (range (n + 1)), B i + ∑ x ∈ free, B (σ (n + 1))
  rw [spread, sum_range_succ, sum_image inj]
  --> ⊢ ∑ x ∈ range (n + 1), (if n < x then N - n else 1) • B (σ x) + (if n < n + 1 then N - n else 1) • B (σ (n + 1)) = ∑ x ∈ range (n + 1), B (ρ x) + ∑ x ∈ free, B (σ (n + 1))
  congr! 2 with a ha
  --> a : ℕ;  ha : a ∈ range (n + 1)  ⊢ (if n < a then N - n else 1) • B (σ a) = B (ρ a)
  · rw [ite_eq_right (by grind), one_smul, (mem_fibre.1 hσ).2 a (by grind)]
  --> ⊢ (if n < n + 1 then N - n else 1) • B (σ (n + 1)) = ∑ x ∈ free, B (σ (n + 1))
  · simp [free, card_compl, card_image_of_injOn inj]

/-! ## Statements about conditional averages -/

variable [Module ℝ M] {C C' : PointedCone ℝ M}

theorem spread_eq_smul {F G : ℕ → M} {c : ℝ} (h : ∀ a < n + 2, F a = c • G a) :
    spread N n F = c • spread N n G := by
  simp only [spread_congr h, spread.eq_1 _ _ G, smul_sum, smul_comm c]
  --> ⊢ (spread N n fun a => c • G a) = ∑ x ∈ range (n + 2), (if n < x then N - n else 1) • c • G x
  rfl

/-- Given the roots up to `n`, the average of `F` lies in the cone `C`. -/
def Lies (C : PointedCone ℝ M) (n : ℕ) (F : (ℕ → Charge N) → M) : Prop :=
  ∀ ρ, IsLabelling ρ → ∑ σ ∈ fibre n ρ, F σ ∈ C

namespace Lies

theorem of_forall (h : ∀ ρ, IsLabelling ρ → F ρ ∈ C) : Lies C n F :=
  fun _ _ => sum_mem fun σ hσ => h σ (mem_fibre.1 hσ).1

theorem congr (h : Lies C n F) (eq : ∀ ρ, IsLabelling ρ → G ρ = F ρ) : Lies C n G :=
  fun ρ hρ => sum_congr rfl (fun σ hσ => eq σ (mem_fibre.1 hσ).1) ▸ h ρ hρ

theorem add (hF : Lies C n F) (hG : Lies C n G) : Lies C n fun ρ => F ρ + G ρ :=
  fun ρ hρ => sum_add_distrib (f := F) ▸ add_mem (hF ρ hρ) (hG ρ hρ)

protected theorem sum {s : Finset ℕ} {F : ℕ → (ℕ → Charge N) → M} (h : ∀ a ∈ s, Lies C n (F a)) :
    Lies C n fun ρ => ∑ a ∈ s, F a ρ :=
  fun ρ hρ => sum_comm (f := F) ▸ sum_mem fun a ha => h a ha ρ hρ

/-- An average of averages is an average. -/
theorem mono (h : Lies C n F) (sub : C ≤ C') (le : m ≤ n) : Lies C' m F := fun ρ _ => by
  --> ⊢ ∑ σ ∈ fibre m ρ, F σ ∈ C'
  rw [← sum_fiberwise_of_maps_to (g := fun σ (a : Set.Iic n) => σ a.1) (f := F)
    fun _ => mem_image_of_mem _]
  --> ⊢ ∑ j ∈ image (fun σ a => σ ↑a) (fibre m ρ), ∑ i ∈ fibre m ρ with (fun a => i ↑a) = j, F i ∈ C'
  refine sum_mem (forall_mem_image.2 fun σ hσ => sub ?_)
  --> σ : ℕ → Charge N;  hσ : σ ∈ fibre m ρ
  --> ⊢ ∑ i ∈ fibre m ρ with (fun a => i ↑a) = fun a => σ ↑a, F i ∈ C
  rw [mem_fibre] at hσ
  --> hσ : IsLabelling σ ∧ ∀ a ≤ m, σ a = ρ a
  convert h σ hσ.1 using 2
  --> ⊢ {i ∈ fibre m ρ | (fun a => i ↑a) = fun a => σ ↑a} = fibre n σ
  ext τ
  --> τ : ℕ → Charge N  ⊢ τ ∈ {i ∈ fibre m ρ | (fun a => i ↑a) = fun a => σ ↑a} ↔ τ ∈ fibre n σ
  simp only [mem_filter, mem_fibre, funext_iff, Subtype.forall, Set.mem_Iic]
  --> ⊢ ((IsLabelling τ ∧ ∀ a ≤ m, τ a = ρ a) ∧ ∀ a ≤ n, τ a = σ a) ↔ IsLabelling τ ∧ ∀ a ≤ n, τ a = σ a
  grind

theorem map (h : Lies C n F) (Φ : (ℕ → Charge N) → M →+ M) (reach : Reaches n Φ)
    (maps : ∀ ρ, IsLabelling ρ → ∀ x ∈ C, Φ ρ x ∈ C) : Lies C n fun ρ => Φ ρ (F ρ) := fun ρ hρ => by
  --> ⊢ ∑ σ ∈ fibre n ρ, (fun ρ => (Φ ρ) (F ρ)) σ ∈ C
  dsimp only
  --> ⊢ ∑ σ ∈ fibre n ρ, (Φ σ) (F σ) ∈ C
  rw [sum_congr rfl fun σ hσ => by rw [reach (mem_fibre.1 hσ).2], ← map_sum]
  --> ⊢ (Φ ρ) (∑ x ∈ fibre n ρ, F x) ∈ C
  exact maps ρ hρ _ (h ρ hρ)

theorem nsmul (h : Lies C n F) (k : ℕ) : Lies C n fun ρ => k • F ρ :=
  fun ρ hρ => smul_sum (r := k) (f := F) ▸ nsmul_mem (h ρ hρ) k

theorem smul (h : Lies C n F) {c : ℝ} (hc : 0 ≤ c) : Lies C n fun ρ => c • F ρ :=
  fun ρ hρ => smul_sum (r := c) (f := F) ▸ C.smul_mem hc (h ρ hρ)

theorem comp {f : ℕ → ℕ} (h : Lies C n F) (hf : IsShuffle n f) : Lies C n fun ρ => F (ρ ∘ f) :=
  fun _ hρ => hf.sum_comp F ▸ h _ (hf.isLabelling_comp.2 hρ)

/-- If there is nothing to average, the statement holds for each labelling. -/
theorem mem (h : Lies C n F) (reach : Reaches n F) (hρ : IsLabelling ρ) : F ρ ∈ C := by
  have ne : #(fibre n ρ) ≠ 0 := card_ne_zero_of_mem (mem_fibre.2 ⟨hρ, fun _ _ => rfl⟩)
  have := C.smul_mem (inv_nonneg.2 (#(fibre n ρ)).cast_nonneg) (h ρ hρ)
  --> this : (↑(#(fibre n ρ)))⁻¹ • ∑ σ ∈ fibre n ρ, F σ ∈ C
  rwa [sum_eq_card_nsmul fun σ hσ => reach (mem_fibre.1 hσ).2, ← Nat.cast_smul_eq_nsmul ℝ,
    inv_smul_smul₀ (mod_cast ne)] at this

theorem neg (h : Lies ⊥ n F) : Lies C n fun ρ => -F ρ := fun ρ hρ => by
  --> ⊢ ∑ σ ∈ fibre n ρ, (fun ρ => -F ρ) σ ∈ C
  simp [(Submodule.mem_bot _).1 (h ρ hρ)]

end Lies

/-- Relabelling does not change the average. -/
theorem lies_sub_comp {f : ℕ → ℕ} (hf : IsShuffle 0 f) (F : (ℕ → Charge N) → M) :
    Lies C 0 fun ρ => F ρ - F (ρ ∘ f) := fun ρ hρ => by
  --> ⊢ ∑ σ ∈ fibre 0 ρ, (fun ρ => F ρ - F (ρ ∘ f)) σ ∈ C
  rw [sum_sub_distrib, hf.sum_comp]
  --> ⊢ ∑ x ∈ fibre 0 ρ, F x - ∑ σ ∈ fibre 0 (ρ ∘ f), F σ ∈ C
  simp [fibre, Nat.le_zero.1 ((hf.le_iff 0).1.2 le_rfl)]

/-- **On average, the next root is any of the other electrons.** -/
theorem lies_spread {B : (ℕ → Charge N) → Charge N → M} (hn : n < 7) (reach : Reaches n B) :
    Lies C n fun ρ => spread N n (fun a => B ρ (ρ a)) - ∑ i, B ρ i := fun ρ hρ => by
  --> ⊢ ∑ σ ∈ fibre n ρ, (fun ρ => (spread N n fun a => B ρ (ρ a)) - ∑ i, B ρ i) σ ∈ C
  dsimp only
  --> ⊢ ∑ σ ∈ fibre n ρ, ((spread N n fun a => B σ (σ a)) - ∑ i, B σ i) ∈ C
  rw [sum_congr rfl fun σ hσ => by rw [reach (mem_fibre.1 hσ).2], sum_sub_distrib,
    sum_spread hρ hn, sub_self]
  --> ⊢ 0 ∈ C
  exact C.zero_mem

theorem lies_spread_spread {B : (ℕ → Charge N) → Charge N → Charge N → M} (hn : n ≤ 5)
    (reach : Reaches n B) : Lies C n fun ρ => spread N n (fun a => spread N (max n a) fun b =>
      B ρ (ρ a) (ρ b)) - ∑ i, ∑ j, B ρ i j := by
  have outer := lies_spread (C := C) (n := n) (B := fun ρ i => ∑ j, B ρ i j) (by omega)
    fun _ _ eq => by simp only [reach eq]
  --> outer : Lies C n fun ρ => (spread N n fun a => ∑ j, B ρ (ρ a) j) - ∑ i, ∑ j, B ρ i j
  have inner (a) (ha : a ∈ range (n + 2)) := ((lies_spread (C := C) (n := max n a)
    (B := fun ρ => B ρ (ρ a)) (by grind) fun _ _ eq => by
      --> a : ℕ;  ha : a ∈ range (n + 2);  x✝¹ x✝ : ℕ → Charge N;  eq : ∀ a_1 ≤ max n a, x✝¹ a_1 = x✝ a_1
      --> ⊢ (fun ρ => B ρ (ρ a)) x✝¹ = (fun ρ => B ρ (ρ a)) x✝
      simp only [reach.mono (le_max_left ..) eq, eq a (le_max_right ..)]).mono le_rfl
    (le_max_left ..)).nsmul (if n < a then N - n else 1)
  --> inner : ∀ a ∈ range (n + 2), Lies C n fun ρ => (if n < a then N - n else 1) • ((spread N (max n a) fun a_1 => B ρ (ρ a) (ρ a_1)) - ∑ i, B ρ (ρ a) i)
  refine ((Lies.sum inner).add outer).congr fun ρ _ => ?_
  --> ρ : ℕ → Charge N;  x✝ : IsLabelling ρ
  --> ⊢ … = ∑ a ∈ range (n + 2), (if n < a then N - n else 1) • ((spread N (max n a) fun a_1 => B ρ (ρ a) (ρ a_1)) - ∑ i, B ρ (ρ a) i) + ((spread N n fun a => ∑ j, B ρ (ρ a) j) - ∑ i, ∑ j, B ρ i j)
  simp only [smul_sub, sum_sub_distrib]
  --> ⊢ … = (∑ x ∈ range (n + 2), (if n < x then N - n else 1) • spread N (max n x) fun a => B ρ (ρ x) (ρ a)) - ∑ x ∈ range (n + 2), (if n < x then N - n else 1) • ∑ i, B ρ (ρ x) i + …
  exact (sub_add_sub_cancel ..).symm

/-- We may replace a function by one with the same average. -/
theorem Lies.of_sub (h : Lies C n fun ρ => F ρ - G ρ) (mem : ∀ ρ, IsLabelling ρ → G ρ ∈ C) :
    Lies C n F := by
  simpa using h.add (.of_forall mem)

/-- A constant, a sum over electrons and a sum over pairs, as an average. -/
theorem lies_of_sum_mem (A : M) (B : Charge N → M) (P : Charge N → Charge N → M)
    (h : A + ∑ i, (B (some i) + ∑ j ∈ {i}ᶜ, P (some i) (some j)) ∈ C) :
    Lies C 0 fun ρ => A + N • (B (ρ 1) + (N - 1) • P (ρ 1) (ρ 2)) := by
  refine ((lies_spread_spread (B := fun _ i j => if j = none then if i = none then A else B i else
    if i = none ∨ i = j then 0 else P i j) (Nat.zero_le _) fun _ _ _ => rfl).of_sub
      fun _ _ => ?_).congr fun ρ hρ => ?_
  --> x✝¹ : ℕ → Charge N;  x✝ : IsLabelling x✝¹
  --> ⊢ (∑ i, ∑ j, if j = none then if i = none then A else B i else if i = none ∨ i = j then 0 else P i j) ∈ C
  · simp only [Fintype.sum_option]
    simpa [sum_ite, filter_ne, compl_singleton] using h
  --> ρ : ℕ → Charge N;  hρ : IsLabelling ρ
  --> ⊢ … = spread N 0 fun a => spread N (max 0 a) fun b => if ρ b = none then if ρ a = none then A else B (ρ a) else if ρ a = none ∨ ρ a = ρ b then 0 else P (ρ a) (ρ b)
  · simp [spread, sum_range_succ, hρ.eq_none, hρ.eq_iff]

-- Left out here: 22 repetitive declarations (Quantity, nabla, nabla_none, …, sum_form_bond_nonneg).
end Jellium.Calculus
end Calculus.Roots
section Calculus.Laws
open Filter Finset MeasureTheory Numerics
open scoped ComplexConjugate
namespace Jellium.Calculus
open Ground Obs
section
variable {N : ℕ} (G : Ensemble (axes 2 N)) (i j : Charge N) (t t' : ℕ) (f : Quantity N)

/-- The derivative of `log ψ` at a charge. -/
noncomputable def velocity : Quantity N :=
  i.elim 0 fun i => ofReal (G.drift (i, 0)) + ((-1) ^ t * Complex.I) • ofReal (G.drift (i, 1))

@[simp] theorem velocity_mod : velocity G i (t % 2) = velocity G i t := by
  simp only [velocity, ← neg_one_pow_eq_pow_mod_two]

theorem star_velocity : star (velocity G i t) = velocity G i (t + 1) := by
  ext
  --> x✝ : Config 2 N  ⊢ (star (velocity G i t)) x✝ = (velocity G i (t + 1)) x✝
  cases i <;> simp [velocity, pow_succ]

theorem nabla_some (i : Fin N) : nabla (some i) t f =
    ∂[axes 2 N (i, 0)] f + ((-1) ^ t * Complex.I) • ∂[axes 2 N (i, 1)] f := by
  simp [wirtinger_apply]

theorem nabla_velocity {U : Obs (Config 2 N) ℝ} (G : GroundState (axes 2 N) U) :
    nabla i t (velocity G.1 j t') = nabla j t' (velocity G.1 i t) := by
  rcases i with _ | i <;> rcases j with _ | j <;>
    simp only [velocity, Option.elim_none, Option.elim_some, nabla_none, map_zero]
  --> i j : Fin N
  --> ⊢ (nabla (some i) t) (ofReal (G.drift (j, 0)) + ((-1) ^ t' * Complex.I) • ofReal (G.drift (j, 1))) = (nabla (some j) t') (ofReal (G.drift (i, 0)) + ((-1) ^ t * Complex.I) • ofReal (G.drift (i, 1)))
  simp only [nabla_some, map_add, Derivation.map_smul, deriv_map, G.curl (i, _) (j, _)]
  module

/-- The mean of the real part. -/
noncomputable def meanRe : Quantity N →ₗ[ℝ] ℝ :=
  G.mean ∘ₗ { re with map_smul' := fun _ _ => by ext; simp }

theorem meanRe_eq {f : Quantity N} (g : Obs (Config 2 N) ℝ) (h : ∀ x, (f x).re = g x) :
    meanRe G f = G.mean g :=
  congrArg G.mean (Obs.ext h)

@[simp] theorem meanRe_one : meanRe G 1 = 1 := (meanRe_eq G 1 fun _ => rfl).trans G.mean_one

theorem meanRe_star : meanRe G (star f) = meanRe G f := rfl

/-- The derivative of `ψ ^ 2 * f`, divided by `ψ ^ 2`. -/
noncomputable def score : Quantity N := nabla i t f + 2 * velocity G i t * f

theorem score_smul (c : ℝ) : score G i t (c • f) = c • score G i t f := by
  rw [score, score, Derivation.map_smul_of_tower, mul_smul_comm, smul_add]

/-- **Integration by parts.** -/
theorem meanRe_score : meanRe G (score G i t f) = 0 := by
  rcases i with _ | i
  --> ⊢ (meanRe G) (score G none t f) = 0
  · simp [score, velocity]
  --> i : Fin N  ⊢ (meanRe G) (score G (some i) t f) = 0
  have := congr($(G.parts (i, 0) f.re) - (-1 : ℝ) ^ t • $(G.parts (i, 1) f.im))
  --> this : G.mean (∂[(axes 2 N) (i, 0)] (re f) + 2 * G.drift (i, 0) * re f) - (-1) ^ t • G.mean (∂[(axes 2 N) (i, 1)] (im f) + 2 * G.drift (i, 1) * im f) = 0 - (-1) ^ t • 0
  rw [← map_smul, ← map_sub, smul_zero, sub_zero] at this
  --> this : G.mean (∂[(axes 2 N) (i, 0)] (re f) + 2 * G.drift (i, 0) * re f - (-1) ^ t • …) = 0
  refine (meanRe_eq G _ fun x => ?_).trans this
  --> x : Config 2 N
  --> ⊢ ((score G (some i) t f) x).re = (∂[(axes 2 N) (i, 0)] (re f) + 2 * G.drift (i, 0) * re f - (-1) ^ t • (∂[(axes 2 N) (i, 1)] (im f) + 2 * G.drift (i, 1) * im f)) x
  rcases t.even_or_odd with h | h <;> simp [score, nabla_some, velocity, h.neg_one_pow] <;> ring

/-- The four sorts of statement: `f` is nonnegative in the mean, or everywhere, or it vanishes in
the ground state, or everywhere. -/
def HasSort : ℕ → Prop
  | 0 => 0 ≤ meanRe G f
  | 1 => ∀ x, 0 ≤ (f x).re
  | 2 => ∀ T, meanRe G (T * f) = 0
  | _ + 3 => f = 0

/-- The quantities of one sort. -/
def cone (sort : ℕ) : PointedCone ℝ (Quantity N) where
  carrier := {f | HasSort G f sort}
  zero_mem' := by rcases sort with _ | _ | _ | _ <;> simp [HasSort]
  add_mem' := by rcases sort with _ | _ | _ | _ <;> simp +contextual [HasSort, add_nonneg, mul_add]
  smul_mem' := fun ⟨c, hc⟩ => by
    --> ⊢ x✝ ∈ {f | HasSort G f sort} → ⟨c, hc⟩ • x✝ ∈ {f | HasSort G f sort}
    rcases sort with _ | _ | _ | _ <;> simp +contextual [HasSort, mul_nonneg hc]

variable {G f} {sort : ℕ}

theorem mem_cone : f ∈ cone G sort ↔ HasSort G f sort := .rfl

theorem cone_three_le : cone G 3 ≤ cone G sort := fun f (h : f = 0) => h ▸ zero_mem _

theorem cone_le_zero : cone G sort ≤ cone G 0 := fun f h => by
  --> ⊢ f ∈ cone G 0
  rcases sort with _ | _ | _ | _
  --> h : f ∈ cone G 0
  exacts [h, G.le_mean h, (one_mul f ▸ h 1).ge, cone_three_le h]

theorem star_mem_cone (h : f ∈ cone G sort) : star f ∈ cone G sort := by
  rcases sort with _ | _ | _ | _
  --> h : f ∈ cone G 0  ⊢ star f ∈ cone G 0
  exacts [h, h, fun T => by rw [← meanRe_star, star_mul', star_star, h], star_eq_zero.2 h]

theorem mul_mem_cone (h : f ∈ cone G sort) (le : 2 ≤ sort) (g : Quantity N) :
    g * f ∈ cone G sort := by
  rcases sort with _ | _ | _ | _ <;> simp_all [mem_cone, HasSort, ← mul_assoc]

theorem nabla_mem_cone (h : f ∈ cone G sort) (le : 2 ≤ sort) : nabla i t f ∈ cone G sort := by
  rcases sort with _ | _ | _ | _ <;> simp_all [mem_cone, HasSort]
  --> h : ∀ (T : Quantity N), (meanRe G) (T * f) = 0
  --> ⊢ ∀ (T : Quantity N), (meanRe G) (T * (nabla i t) f) = 0
  exact fun T => by simpa [score, mul_comm f, ← mul_assoc, h] using meanRe_score G i t (T * f)

end

/-- The trace of the product of two positive matrices is nonnegative. -/
theorem psd_sum_mul_nonneg {M : Type*} [AddCommGroup M] [Module ℝ M] {n : ℕ} {A : ℕ → ℕ → ℝ}
    (hA : psd n A) {B : M →ₗ[ℝ] M →ₗ[ℝ] ℝ} (symm : ∀ x y, B x y = B y x) (pos : ∀ x, 0 ≤ B x x)
    (T : ℕ → M) : 0 ≤ ∑ a ∈ range n, ∑ b ∈ range n, A a b * B (T a) (T b) := by
  obtain ⟨m, v, eq⟩ := (Matrix.posSemidef_iff_eq_sum_vecMulVec
    (M := .of fun a b : Fin n => B (T b) (T a))).1 <| .of_dotProduct_mulVec_nonneg
      (Matrix.ext fun _ _ => symm ..) fun x => by
        --> x : Fin n → ℝ  ⊢ 0 ≤ star x ⬝ᵥ (Matrix.of fun a b => (B (T ↑b)) (T ↑a)).mulVec x
        simpa [dotProduct, Matrix.mulVec, mul_comm] using pos (∑ a, x a • T a)
  --> m : ℕ;  v : Fin m → Fin n → ℝ
  --> eq : (Matrix.of fun a b => (B (T ↑b)) (T ↑a)) = ∑ i, Matrix.vecMulVec (v i) (star (v i))
  simp only [← Matrix.ext_iff, Matrix.of_apply, Matrix.sum_apply, Matrix.vecMulVec_apply] at eq
  --> eq : ∀ (i j : Fin n), (B (T ↑j)) (T ↑i) = ∑ c, v c i * star (v c) j
  simp only [sum_range, eq, mul_sum, sum_comm (γ := Fin n) (α := Fin m)]
  --> ⊢ 0 ≤ ∑ y, ∑ x, ∑ x_1, A ↑x ↑x_1 * (v y x_1 * star (v y) x)
  refine sum_nonneg fun k _ => ?_
  --> k : Fin m;  x✝ : k ∈ univ  ⊢ 0 ≤ ∑ x, ∑ x_1, A ↑x ↑x_1 * (v k x_1 * star (v k) x)
  simpa [sum_range, mul_comm, mul_left_comm] using hA fun a => if h : a < n then v k ⟨a, h⟩ else 0

variable {e : Fin 2 → Point 2} {V χ : Obs (Point 2) ℝ} {g I κ c : ℝ} (s : Sample e V g)

/-- A kernel between two charges of a sample. -/
noncomputable abbrev _root_.Jellium.Ground.Sample.bond (i j : Charge (s.n ^ 2)) :=
  Calculus.bond (backgroundCharge e s.n) i j

/-- The part of Riccati's equation for `i` that involves the charge `j`. -/
noncomputable def riccatiTerm (i j : Charge (s.n ^ 2)) : Quantity (s.n ^ 2) :=
  score s.state.1 j 1 (nabla j 0 (velocity s.state.1 i 0)) +
    score s.state.1 j 0 (nabla j 1 (velocity s.state.1 i 0)) -
      4 * g • if j = none then -s.bond i j (ladder 0 V.ofReal) else s.bond i j (ladder 0 V.ofReal)

/-- **Riccati's equation.** -/
theorem sum_riccatiTerm (even : ∀ r, V (-r) = V r) (flat : ladder 0 V.ofReal 0 = 0)
    (i : Fin (s.n ^ 2)) : ∑ j, riccatiTerm s (some i) j ∈ cone s.state.1 2 := by
  let R (k) := generator (axes 2 _) s.state.drift (s.state.drift (i, k)) -
    (2 * g) • field (backgroundCharge e s.n) i (∂[EuclideanSpace.single k 1] V)
  have null (k) : ofReal (R k) ∈ cone s.state.1 2 := fun T => by
    --> k : Fin 2;  T : Quantity (s.n ^ 2)  ⊢ (meanRe s.state.toEnsemble) (T * ofReal (R k)) = 0
    rw [meanRe_eq _ (T.re * R k) (by simp), mul_sub, map_sub, mul_smul_comm, map_smul, smul_eq_mul]
    --> ⊢ s.state.mean (re T * generator (⇑(axes 2 (s.n ^ 2))) s.state.drift (s.state.drift (i, k))) - 2 * g * s.state.mean (re T * field (backgroundCharge e s.n) i (∂[EuclideanSpace.single k 1] V)) = 0
    linarith [s.state.riccati_jellium i even T.re k,
      s.state.mean_mul_generator T.re (s.state.drift (i, k))]
  convert mul_mem_cone (add_mem (null 0) (mul_mem_cone (null 1) le_rfl (Complex.I • 1))) le_rfl 2
  --> ⊢ ∑ j, riccatiTerm s (some i) j = 2 * (ofReal (R 0) + Complex.I • 1 * ofReal (R 1))
  have kinetic (f : Quantity (s.n ^ 2)) (j) : score s.state.1 (some j) 1 (nabla (some j) 0 f) +
      score s.state.1 (some j) 0 (nabla (some j) 1 f) = 2 * ∑ k, (∂[axes 2 _ (j, k)]
        (∂[axes 2 _ (j, k)] f) + 2 * ofReal (s.state.drift (j, k)) * ∂[axes 2 _ (j, k)] f) := by
    ext x
    --> x : Config 2 (s.n ^ 2)  ⊢ (… + …) x = (2 * …) x
    simp [score, velocity, nabla_some, -axes_apply]
    grind only [Complex.I_sq]
  --> kinetic : ∀ (f : Quantity (s.n ^ 2)) (j : Fin (s.n ^ 2)), score s.state.toEnsemble (some j) 1 ((nabla (some j) 0) f) + score s.state.toEnsemble (some j) 0 ((nabla (some j) 1) f) = 2 * ∑ k, (∂[(axes 2 (s.n ^ 2)) (j, k)] (∂[(axes 2 (s.n ^ 2)) (j, k)] f) + 2 * ofReal (s.state.drift (j, k)) * ∂[(axes 2 (s.n ^ 2)) (j, k)] f)
  have self : between i i (ladder 0 V.ofReal) = 0 := by ext; /-> x✝ : Config 2 (s.n ^ 2)  ⊢ ((between i i) ((ladder 0) (ofReal V))) x✝ = 0 x✝ -/ simpa
  simp only [Fintype.sum_option, riccatiTerm, kinetic, sum_sub_distrib, ← mul_sum, ← smul_sum,
    bond_some_some, reduceCtorEq, ite_false, Fintype.sum_eq_add_sum_compl i (between i · _), self,
    ← Fintype.sum_prod_type', Prod.mk.eta]
  ext x
  --> x : Config 2 (s.n ^ 2)  ⊢ (long)
  simp [R, score, velocity, generator_eq_sum, field, wirtinger_apply, ambient_map, mul_add,
    sum_add_distrib, mul_left_comm _ Complex.I, ← mul_sum]
  ring

/-- A constant form of some quantities. -/
noncomputable def square {N : ℕ} (n : ℕ) (A : ℕ → ℕ → ℝ) (T : ℕ → Quantity N) : Quantity N :=
  ∑ a ∈ range n, ∑ b ∈ range n, A a b • (T a * star (T b))

variable (χ I) in
/-- What a kick to `i` costs, through the charge `j`. -/
noncomputable def kickCost (i j : Charge (s.n ^ 2)) : Quantity (s.n ^ 2) :=
  4 * g • if j = none then (I / cellVolume e) • 1 else if j = i then 0 else -s.bond i j χ.ofReal

/-- **The transfer inequality**, weighted by a sum of squares. -/
theorem sum_transfer (hg : 0 ≤ g) (even : ∀ r, V (-r) = V r) (kick : IsKickGain V χ I) {n : ℕ}
    {A : ℕ → ℕ → ℝ} (hA : psd n A) (T : ℕ → Quantity (s.n ^ 2)) (i : Fin (s.n ^ 2)) :
    ∑ j, (square n A (nabla j 0 <| T ·) + square n A (nabla j 1 <| T ·) +
      kickCost χ I s (some i) j * square n A T) ∈ cone s.state.1 0 := by
  let X := ∑ j ∈ {i}ᶜ, between i j χ - (I / cellVolume e) • 1
  obtain ⟨B, hB⟩ : ∃ B : Obs _ ℝ →ₗ[ℝ] Obs _ ℝ →ₗ[ℝ] ℝ, ∀ f f', B f f' = s.state.mean
      ((2 : ℝ) • ∑ a, ∂[axes 2 _ a] f * ∂[axes 2 _ a] f' - (4 * g) • (f * f' * X)) :=
    ⟨((2 : ℝ) •
      ∑ a, (LinearMap.mul ℝ _).compl₁₂ (∂[axes 2 _ a]).toLinearMap (∂[axes 2 _ a]).toLinearMap -
      (4 * g) • (LinearMap.mul ℝ _).compr₂ (.mulRight ℝ X)).compr₂ s.state.mean, by simp⟩
  --> B : Obs (Config 2 (s.n ^ 2)) ℝ →ₗ[ℝ] Obs (Config 2 (s.n ^ 2)) ℝ →ₗ[ℝ] ℝ
  --> hB : ∀ (f f' : Obs (Config 2 (s.n ^ 2)) ℝ), (B f) f' = s.state.mean (2 • ∑ a, ∂[(axes 2 (s.n ^ 2)) a] f * ∂[(axes 2 (s.n ^ 2)) a] f' - (4 * g) • (f * f' * X))
  have key := psd_sum_mul_nonneg hA (B := B) (by simp only [hB, mul_comm, implies_true]) fun f => by
    --> f : Obs (Config 2 (s.n ^ 2)) ℝ  ⊢ 0 ≤ (B f) f
    simp only [hB, ← sq, map_sub, map_smul, smul_eq_mul]
    --> ⊢ 0 ≤ 2 * s.state.mean (∑ x, ∂[(axes 2 (s.n ^ 2)) x] f ^ 2) - 4 * g * s.state.mean (f ^ 2 * X)
    linarith [s.state.crowding i hg even kick f]
  --> key : ∀ (T : ℕ → Obs (Config 2 (s.n ^ 2)) ℝ), 0 ≤ ∑ a ∈ range n, ∑ b ∈ range n, A a b * (B (T a)) (T b)
  have cost : ∑ j, kickCost χ I s (some i) j = -ofReal ((4 * g) • X) := by
    simp only [Fintype.sum_option, kickCost, reduceCtorEq, ite_true, ite_false]
    --> ⊢ (4 * g • (I / cellVolume e) • 1 + ∑ x, 4 * g • if some x = some i then 0 else -(s.bond (some i) (some x)) (ofReal χ)) = -ofReal ((4 * g) • X)
    ext x
    --> x : Config 2 (s.n ^ 2)  ⊢ … x = (-ofReal ((4 * g) • X)) x
    simp [X, ← mul_sum, sum_ite, filter_ne', compl_singleton, -sum_erase_eq_sub]
    --> ⊢ ↑g * (↑I / ↑(cellVolume e) * 4) + -(↑g * (4 * ∑ i_1 ∈ univ.erase i, ↑(χ (x i - x i_1)))) = -(4 * ↑g * (∑ i_1 ∈ univ.erase i, ↑(χ (x i - x i_1)) - ↑I / ↑(cellVolume e)))
    ring
  refine (add_nonneg (key (re <| T ·)) (key (im <| T ·))).trans_eq ?_
  --> ⊢ ∑ a ∈ range n, ∑ b ∈ range n, A a b * (B (re (T a))) (re (T b)) + ∑ a ∈ range n, ∑ b ∈ range n, A a b * (B (im (T a))) (im (T b)) = (meanRe s.state.toEnsemble) (∑ j, …)
  simp only [square, mul_sum, ← sum_add_distrib, sum_comm (s := univ) (t := range n),
    map_sum _ _ (range n), mul_smul_comm, ← smul_add, ← smul_sum, map_smul, ← mul_add]
  --> ⊢ ∑ x ∈ range n, ∑ x_1 ∈ range n, A x x_1 * ((B (re (T x))) (re (T x_1)) + (B (im (T x))) (im (T x_1))) = ∑ x ∈ range n, ∑ x_1 ∈ range n, A x x_1 • (meanRe s.state.toEnsemble) (∑ x_2, ((nabla x_2 0) (T x) * star ((nabla x_2 0) (T x_1)) + (nabla x_2 1) (T x) * star ((nabla x_2 1) (T x_1)) + kickCost χ I s (some i) x_2 * (T x * star (T x_1))))
  congr! 3 with a - b
  --> a b : ℕ;  a✝ : b ∈ range n
  --> ⊢ (B (re (T a))) (re (T b)) + (B (im (T a))) (im (T b)) = (meanRe s.state.toEnsemble) (∑ x, ((nabla x 0) (T a) * star ((nabla x 0) (T b)) + (nabla x 1) (T a) * star ((nabla x 1) (T b)) + kickCost χ I s (some i) x * (T a * star (T b))))
  rw [hB, hB, ← map_add, meanRe_eq]
  --> ⊢ ∀ (x : Config 2 (s.n ^ 2)), (… x).re = (2 • ∑ a_1, ∂[(axes 2 (s.n ^ 2)) a_1] (re (T a)) * ∂[(axes 2 (s.n ^ 2)) a_1] (re (T b)) - (4 * g) • (re (T a) * re (T b) * X) + (2 • ∑ a_1, ∂[(axes 2 (s.n ^ 2)) a_1] (im (T a)) * ∂[(axes 2 (s.n ^ 2)) a_1] (im (T b)) - (4 * g) • (im (T a) * im (T b) * X))) x
  intro x
  --> x : Config 2 (s.n ^ 2)
  rw [sum_add_distrib, ← sum_mul, cost]
  --> ⊢ ((∑ x, (… + …) + -ofReal ((4 * g) • X) * (T a * star (T b))) x).re = …
  clear_value X
  simp [nabla_some, Fintype.sum_prod_type, -axes_apply, mul_add, add_mul, sum_add_distrib]
  ring

/-! ## The energy of a large sample -/

/-- On average this is twice the excess of `κ T + g W` over `c` for each electron. -/
noncomputable def excess (κ c : ℝ) (ρ : ℕ → Charge (s.n ^ 2)) : Quantity (s.n ^ 2) :=
  g • s.bond none none V.ofReal + s.n ^ 2 • (κ • (velocity s.state.1 (ρ 1) 0 *
    velocity s.state.1 (ρ 1) 1) - (2 * c) • 1 - (2 * g) • s.bond (ρ 1) none V.ofReal +
      (s.n ^ 2 - 1) • g • s.bond (ρ 1) (ρ 2) V.ofReal)

theorem eventually_isLabelling : ∀ᶠ s in bulk e V g, ∃ ρ : ℕ → Charge (s.n ^ 2), IsLabelling ρ :=
  (Sample.tendsto_n.eventually_ge_atTop 3).mono fun _ h => exists_isLabelling (by nlinarith)

/-- In the mean, `F` is nonnegative up to `o(N)`. -/
def BulkNonneg (F : ∀ s : Sample e V g, (ℕ → Charge (s.n ^ 2)) → Quantity (s.n ^ 2)) : Prop :=
  ∀ δ > (0 : ℝ), ∀ᶠ s in bulk e V g, Lies (cone s.state.1 0) 0 fun ρ => F s ρ + (s.n ^ 2 * δ) • 1

namespace BulkNonneg

variable {F F' : ∀ s : Sample e V g, (ℕ → Charge (s.n ^ 2)) → Quantity (s.n ^ 2)}

theorem zero : BulkNonneg fun (_ : Sample e V g) _ => 0 := fun δ hδ =>
  .of_forall fun _ => .of_forall fun _ _ => by simp [mem_cone, HasSort, hδ]

theorem add (h : BulkNonneg F) (h' : BulkNonneg F') : BulkNonneg fun s ρ => F s ρ + F' s ρ :=
  fun _ hδ => ((h _ (half_pos hδ)).and (h' _ (half_pos hδ))).mono fun _ h =>
    (h.1.add h.2).congr fun _ _ => by module

theorem of_smul (h : BulkNonneg fun s ρ => c • F s ρ) (hc : 0 < c) : BulkNonneg F :=
  fun _ hδ => (h _ (mul_pos hc hδ)).mono fun _ h => (h.smul (inv_pos.2 hc).le).congr fun _ _ => by
    --> ⊢ F x✝² x✝¹ + (↑x✝².n ^ 2 * x✝³) • 1 = c⁻¹ • ((fun s ρ => c • F s ρ) x✝² x✝¹ + (↑x✝².n ^ 2 * (c * x✝³)) • 1)
    rw [mul_left_comm, mul_smul c, ← smul_add, inv_smul_smul₀ hc.ne']

theorem mono (h : BulkNonneg F) (le : ∀ s, Lies (cone s.state.1 0) 0 fun ρ => F' s ρ - F s ρ) :
    BulkNonneg F' :=
  fun δ hδ => (h δ hδ).mono fun s h => (h.add (le s)).congr fun _ _ => by abel

theorem congr (h : BulkNonneg F) (eq : ∀ s ρ, IsLabelling ρ → F' s ρ = F s ρ) : BulkNonneg F' :=
  h.mono fun s => .of_forall fun ρ hρ => cone_three_le (sub_eq_zero.2 (eq s ρ hρ))

theorem certified (h : BulkNonneg fun s : Sample e V g => excess s κ c)
    (even : ∀ r, V (-r) = V r) : Certified e V g κ c := fun δ hδ => by
  --> ⊢ ∀ᶠ (s : Sample e V g) in bulk e V g, ↑s.n ^ 2 * (c - δ) ≤ κ * s.state.kinetic + g * s.potential
  filter_upwards [h (2 * δ) (by positivity), eventually_isLabelling] with s h ⟨ρ, hρ⟩
  --> s : Sample e V g
  --> h : Lies (cone s.state.toEnsemble 0) 0 fun ρ => excess s κ c ρ + (↑s.n ^ 2 * (2 * δ)) • 1
  --> ρ : ℕ → Charge (s.n ^ 2);  hρ : IsLabelling ρ
  let E := κ • ∑ a, s.state.drift a ^ 2 + (2 * g) • jellium (backgroundCharge e s.n) _ V -
    (2 * s.n ^ 2 * c) • 1
  have total := lies_of_sum_mem (C := cone s.state.1 0) (ofReal E - g • s.bond none none V.ofReal)
    (fun i => -(κ • (velocity s.state.1 i 0 * velocity s.state.1 i 1) - (2 * c) • 1 -
      (2 * g) • s.bond i none V.ofReal)) (fun i j => -(g • s.bond i j V.ofReal))
    (cone_le_zero (sort := 1) fun x => by
      --> x : Config 2 (s.n ^ 2)
      --> ⊢ 0 ≤ ((ofReal E - g • (s.bond none none) (ofReal V) + ∑ i, (-(κ • (velocity s.state.toEnsemble (some i) 0 * velocity s.state.toEnsemble (some i) 1) - (2 * c) • 1 - (2 * g) • (s.bond (some i) none) (ofReal V)) + ∑ j ∈ {i}ᶜ, -(g • (s.bond (some i) (some j)) (ofReal V)))) x).re
      simp [E, re_bond_none_none, show V.ofReal.re = V from rfl, jellium_apply, jelliumEnergy,
        velocity, ambient_map, compl_singleton, sum_add_distrib, ← mul_sum,
        sum_sum_eq_pairEnergy even, Fintype.sum_prod_type, ← sq, -map_add, -map_sub]
      simp only [ambient_apply, chargePotential, show (s.n : Quantity _) x = s.n from rfl]
      norm_cast
      push_cast
      linarith)
  --> total : Lies (cone s.state.toEnsemble 0) 0 fun ρ => ofReal E - g • (s.bond none none) (ofReal V) + s.n ^ 2 • (-(κ • (velocity s.state.toEnsemble (ρ 1) 0 * velocity s.state.toEnsemble (ρ 1) 1) - (2 * c) • 1 - (2 * g) • (s.bond (ρ 1) none) (ofReal V)) + (s.n ^ 2 - 1) • -(g • (s.bond (ρ 1) (ρ 2)) (ofReal V)))
  have : 0 ≤ meanRe s.state.1 (ofReal E + (s.n ^ 2 * (2 * δ)) • 1) :=
    ((h.add total).congr (G := fun _ => _) fun _ _ => by rw [excess]; module).mem
      (fun _ _ _ => rfl) hρ
  rw [map_add, meanRe_eq _ E fun _ => rfl] at this
  --> this : 0 ≤ s.state.mean E + (meanRe s.state.toEnsemble) ((↑s.n ^ 2 * (2 * δ)) • 1)
  simp [E, -map_sum] at this
  --> this : 0 ≤ κ * s.state.mean (∑ a, s.state.drift a ^ 2) + 2 * g * s.state.mean (jellium (backgroundCharge e s.n) (s.n ^ 2) V) - 2 * ↑s.n ^ 2 * c + ↑s.n ^ 2 * (2 * δ)
  rw [Ensemble.kinetic, Sample.potential]
  --> ⊢ ↑s.n ^ 2 * (c - δ) ≤ κ * (s.state.mean (∑ i, s.state.drift i ^ 2) / 2) + g * s.state.mean (jellium (backgroundCharge e s.n) (s.n ^ 2) V)
  linarith

end BulkNonneg

variable {K : Kernel} {m ε : ℝ}

/-- In the bulk, the background's energy for an integrable kernel is that of an infinite one. -/
theorem bulkNonneg_background (he : 0 < cellVolume e) (int : Integrable K)
    (mass : ∫ r, K r = m) (c : ℝ) : BulkNonneg fun (s : Sample e V g) _ =>
      c • (s.bond none none K - s.n ^ 2 • (m / cellVolume e) • 1) := fun δ hδ => by
  --> ⊢ ∀ᶠ (s : Sample e V g) in bulk e V g, Lies (cone s.state.toEnsemble 0) 0 fun ρ => (fun s x => c • ((s.bond none none) K - s.n ^ 2 • (m / cellVolume e) • 1)) s ρ + (↑s.n ^ 2 * δ) • 1
  obtain ⟨η, hη, small⟩ := exists_pos_mul_lt hδ |c|
  --> η : ℝ;  hη : 0 < η;  small : |c| * η < δ
  filter_upwards [Sample.tendsto_n.eventually (eventually_abs_mutualEnergy_sub_le he int.re hη)]
    with s near
  --> s : Sample e V g
  --> near : |mutualEnergy (fun x => RCLike.re (K x)) (backgroundCharge e s.n) (backgroundCharge e s.n) - ↑s.n ^ 2 * ((cellVolume e)⁻¹ * ∫ (u : Point 2), RCLike.re (K u))| ≤ η * ↑s.n ^ 2
  --> ⊢ Lies (cone s.state.toEnsemble 0) 0 fun ρ => … + (↑s.n ^ 2 * δ) • 1
  rw [integral_re int, mass] at near
  --> near : |… - ↑s.n ^ 2 * ((cellVolume e)⁻¹ * RCLike.re ↑m)| ≤ η * ↑s.n ^ 2
  refine .of_forall fun _ _ => cone_le_zero (sort := 1) fun x => ?_
  --> x✝¹ : ℕ → Charge (s.n ^ 2);  x✝ : IsLabelling x✝¹;  x : Config 2 (s.n ^ 2)
  --> ⊢ 0 ≤ ((c • ((s.bond none none) K - s.n ^ 2 • (m / cellVolume e) • 1) + (↑s.n ^ 2 * δ) • 1) x).re
  have := neg_le_of_abs_le ((abs_mul c _).trans_le (mul_le_mul_of_nonneg_left near (abs_nonneg _)))
  --> this : -(|c| * (η * ↑s.n ^ 2)) ≤ c * (mutualEnergy (fun x => RCLike.re (K x)) (backgroundCharge e s.n) (backgroundCharge e s.n) - ↑s.n ^ 2 * ((cellVolume e)⁻¹ * RCLike.re ↑m))
  simp only [← Nat.cast_smul_eq_nsmul ℝ, add_apply, sub_apply, real_smul_apply, Complex.add_re,
    Complex.sub_re, Complex.re_ofReal_mul, re_bond_none_none, one_apply, Complex.one_re,
    Nat.cast_pow]
  --> ⊢ 0 ≤ c * (mutualEnergy (⇑(re K)) (backgroundCharge e s.n) (backgroundCharge e s.n) - ↑s.n ^ 2 * (m / cellVolume e * 1)) + ↑s.n ^ 2 * δ * 1
  change _ ≤ c * (mutualEnergy K.re _ _ - _ * (_ * m)) at this
  --> this : -(|c| * (η * ↑s.n ^ 2)) ≤ c * (mutualEnergy (⇑(re K)) (backgroundCharge e s.n) (backgroundCharge e s.n) - ↑s.n ^ 2 * ((cellVolume e)⁻¹ * m))
  linear_combination this + (s.n : ℝ) ^ 2 * small.le

/-- Young's inequality with the exponents 2, 4 and 4. -/
theorem young_three (hε : 0 < ε) (c : ℝ) (x w z : ℂ) :
    0 ≤ ε * (x * conj x + w * w * conj (w * w)).re + c * (x * w * z).re +
      c ^ 4 / (32 * ε ^ 3) * (z.re ^ 4 + z.im ^ 4) := …  -- left out, as it's much like another proof

/-- The same holds for its field times `X W`, if we can spare a little of `|X|² + |W|⁴`. -/
theorem bulkNonneg_ambient (conf : IsConfining e V) (hg : 0 < g) (int : Integrable K)
    (mass : ∫ r, K r = m) (hε : 0 < ε) (c : ℝ)
    (X W : ∀ s : Sample e V g, (ℕ → Charge (s.n ^ 2)) → Quantity (s.n ^ 2)) :
    BulkNonneg fun s ρ => s.n ^ 2 •
      (ε • (X s ρ * star (X s ρ) + W s ρ * W s ρ * star (W s ρ * W s ρ)) +
        c • (X s ρ * W s ρ * (s.bond (ρ 1) none K - (m / cellVolume e) • 1))) := by
  let E (s : Sample e V g) (i) := s.bond i none K - (m / cellVolume e) • 1
  let Q (s : Sample e V g) (i) := ofReal ((E s i).re ^ 4 + (E s i).im ^ 4)
  refine .mono (F := fun s ρ => s.n ^ 2 • -(c ^ 4 / (32 * ε ^ 3)) • Q s (ρ 1))
    (fun δ hδ => ?_) fun s => .of_forall fun ρ _ => ?_
  --> δ : ℝ;  hδ : δ > 0
  --> ⊢ ∀ᶠ (s : Sample e V g) in bulk e V g, Lies (cone s.state.toEnsemble 0) 0 fun ρ => (fun s ρ => s.n ^ 2 • -(c ^ 4 / (32 * ε ^ 3)) • Q s (ρ 1)) s ρ + (↑s.n ^ 2 * δ) • 1
  · obtain ⟨η, hη, small⟩ := exists_pos_mul_lt hδ (c ^ 4 / (16 * ε ^ 3))
    --> η : ℝ;  hη : 0 < η;  small : c ^ 4 / (16 * ε ^ 3) * η < δ
    filter_upwards [conf.eventually_ambient hg (w := K.re) int.re hη,
      conf.eventually_ambient hg (w := K.im) int.im hη] with s first second
    --> s : Sample e V g
    --> first : s.state.mean (∑ i, ((ambient (backgroundCharge e s.n) i) (re K) - ((∫ (r : Point 2), (re K) r) / cellVolume e) • 1) ^ 4) ≤ ↑s.n ^ 2 * η
    --> second : s.state.mean (∑ i, ((ambient (backgroundCharge e s.n) i) (im K) - ((∫ (r : Point 2), (im K) r) / cellVolume e) • 1) ^ 4) ≤ ↑s.n ^ 2 * η
    --> ⊢ Lies (cone s.state.toEnsemble 0) 0 fun ρ => s.n ^ 2 • -(c ^ 4 / (32 * ε ^ 3)) • Q s (ρ 1) + (↑s.n ^ 2 * δ) • 1
    have le := add_le_add first second
    --> le : s.state.mean (∑ i, ((ambient (backgroundCharge e s.n) i) (re K) - ((∫ (r : Point 2), (re K) r) / cellVolume e) • 1) ^ 4) + s.state.mean (∑ i, ((ambient (backgroundCharge e s.n) i) (im K) - ((∫ (r : Point 2), (im K) r) / cellVolume e) • 1) ^ 4) ≤ ↑s.n ^ 2 * η + ↑s.n ^ 2 * η
    rw [← map_add, ← sum_add_distrib, show ∫ r, K.re r = _ from integral_re int,
      show ∫ r, K.im r = _ from integral_im int, mass,
      ← meanRe_eq (f := ∑ i, Q s (some i)) _ _
        (by simp [Q, E, ambient_map, -Complex.ofReal_pow, -map_pow])] at le
    --> le : (meanRe s.state.toEnsemble) (∑ i, Q s (some i)) ≤ ↑s.n ^ 2 * η + ↑s.n ^ 2 * η
    refine (lies_of_sum_mem ((s.n ^ 2 * δ) • 1)
      (fun i => -(c ^ 4 / (32 * ε ^ 3)) • Q s i) 0 ?_).congr fun _ _ => by simp [add_comm]
    --> ⊢ (↑s.n ^ 2 * δ) • 1 + ∑ i, (-(c ^ 4 / (32 * ε ^ 3)) • Q s (some i) + ∑ j ∈ {i}ᶜ, 0 (some i) (some j)) ∈ cone s.state.toEnsemble 0
    simp only [mem_cone, HasSort, Pi.zero_apply, sum_const_zero, add_zero, ← smul_sum, map_add,
      map_smul, meanRe_one, smul_eq_mul]
    --> ⊢ 0 ≤ ↑s.n ^ 2 * δ * 1 + -(c ^ 4 / (32 * ε ^ 3)) * (meanRe s.state.toEnsemble) (∑ x, Q s (some x))
    linear_combination c ^ 4 / (32 * ε ^ 3) * le + (s.n : ℝ) ^ 2 * small.le
  --> s : Sample e V g;  ρ : ℕ → Charge (s.n ^ 2);  x✝ : IsLabelling ρ
  --> ⊢ … - s.n ^ 2 • -(c ^ 4 / (32 * ε ^ 3)) • Q s (ρ 1) ∈ cone s.state.toEnsemble 0
  · rw [← smul_sub, neg_smul, sub_neg_eq_add]
    --> ⊢ s.n ^ 2 • (… + … + (c ^ 4 / (32 * ε ^ 3)) • Q s (ρ 1)) ∈ cone s.state.toEnsemble 0
    refine nsmul_mem (cone_le_zero (sort := 1) fun x => ?_) _
    --> x : Config 2 (s.n ^ 2)  ⊢ 0 ≤ (… x).re
    simp only [add_apply, real_smul_apply, Complex.add_re, Complex.re_ofReal_mul]
    --> ⊢ 0 ≤ ε * (((X s ρ * star (X s ρ)) x).re + ((W s ρ * W s ρ * star (W s ρ * W s ρ)) x).re) + c * (… x).re + c ^ 4 / (32 * ε ^ 3) * ((Q s (ρ 1)) x).re
    exact young_three hε c (X s ρ x) (W s ρ x) (E s (ρ 1) x)

-- Left out here: 9 repetitive declarations (potential, ofReal_re_radial, potential_neg, …, isSoft_of_nonneg).
end Jellium.Calculus
end Calculus.Laws
section Calculus.Interaction
open Filter MeasureTheory Real
namespace Jellium.Calculus
open Ground
variable {e : Fin 2 → Point 2} {V : Obs (Point 2) ℝ} {R g a b : ℝ} {n : ℕ} {w : ℕ → ℝ}

/-- The interaction, if its unit of length is `R`. -/
noncomputable def dilate (R : ℝ) (V : Obs (Point 2) ℝ) : Obs (Point 2) ℝ :=
  R⁻¹ • Obs.pull (R⁻¹ • .id ℝ _) 0 V

theorem dilate_apply (r : Point 2) : dilate R V r = R⁻¹ * V (R⁻¹ • r) := by simp [dilate]

theorem IsSoft.dilate (h : IsSoft V) (he : 0 < cellVolume e) (hR : 0 < R) :
    IsSoftening e (dilate R V) := by
  refine .of_raisedKernel_le he (map_continuous _) hR (fun r => ?_) fun r hr => ?_
  --> r : Point 2  ⊢ raisedKernel R r ≤ (Calculus.dilate R V) r
  · grw [dilate_apply, ← (h _).1, raisedKernel,
      show ‖r‖ ^ 2 + R ^ 2 = (1 + (R⁻¹ * ‖r‖) ^ 2) * R ^ 2 by field]
    --> ⊢ 1 / √((1 + (R⁻¹ * ‖r‖) ^ 2) * R ^ 2) ≤ R⁻¹ * height (R⁻¹ • r)
    simp [height_apply, norm_smul, abs_of_pos hR, hR.le, sqrt_mul' _ (sq_nonneg R)]
  --> r : Point 2;  hr : r ≠ 0  ⊢ (Calculus.dilate R V) r ≤ coulombKernel r
  · grw [dilate_apply, coulombKernel, le_div_iff₀ (norm_pos_iff.2 hr), ← (h (R⁻¹ • r)).2]
    --> ⊢ R⁻¹ * V (R⁻¹ • r) * ‖r‖ ≤ ‖R⁻¹ • r‖ * V (R⁻¹ • r)
    simp [norm_smul, abs_of_pos hR, mul_right_comm]

theorem IsSoft.isSoftening (h : IsSoft V) (he : 0 < cellVolume e) : IsSoftening e V := by
  simpa [funext dilate_apply] using h.dilate he one_pos

theorem cellVolume_smul : cellVolume (R • e) = R ^ 2 * cellVolume e := by
  rw [cellVolume, cellVolume, ← abs_sq, ← abs_mul]
  --> ⊢ |(Matrix.of fun k l => ((R • e) k).ofLp l).det| = |R ^ 2 * (Matrix.of fun k l => (e k).ofLp l).det|
  exact congrArg _ (Matrix.det_smul (.of fun k l => e k l) R)

/-- In units of `R` the coupling is `R`. A stronger one gives the kinetic energy less weight. -/
theorem gasAtLeast_dilate (h : GasAtLeast (R⁻¹ • e) V g b) (he : 0 < cellVolume e) (hR : 0 < R)
    (le : R ≤ g) : GasAtLeast e (dilate R V) 1 (b / (g * R)) := fun δ hδ => by
  --> ⊢ ∀ᶠ (n : ℕ) in atTop, HasFloor (⇑(axes 2 (n ^ 2))) (⇑(1 • jellium (backgroundCharge e n) (n ^ 2) (dilate R V))) (↑n ^ 2 * (b / (g * R) - δ))
  have hg := hR.trans_le le
  --> hg : 0 < g
  have he' : 0 < cellVolume (R⁻¹ • e) := by rw [cellVolume_smul]; /-> ⊢ 0 < R⁻¹ ^ 2 * cellVolume e -/ positivity
  filter_upwards [h (g * R * δ) (by positivity)] with n ⟨v, floor⟩
  --> n : ℕ;  v : Fin (n ^ 2) × Fin 2 → Obs (Config 2 (n ^ 2)) ℝ
  --> floor : ∀ (x : Config 2 (n ^ 2)), ↑n ^ 2 * (b - g * R * δ) ≤ (g • jellium (backgroundCharge (R⁻¹ • e) n) (n ^ 2) V) x - (bohm (⇑(axes 2 (n ^ 2))) v) x / 2
  refine ⟨fun a => g⁻¹ • Obs.pull (R⁻¹ • .id ℝ _) 0 (v a), fun x => ?_⟩
  --> x : Config 2 (n ^ 2)
  --> ⊢ ↑n ^ 2 * (b / (g * R) - δ) ≤ … x - (bohm ⇑(axes 2 (n ^ 2)) fun a => g⁻¹ • (Obs.pull (R⁻¹ • ContinuousLinearMap.id ℝ (Config 2 (n ^ 2))) 0) (v a)) x / 2
  have energy : jellium (backgroundCharge e n) _ (dilate R V) x =
      R⁻¹ * jellium (backgroundCharge (R⁻¹ • e) n) _ V (R⁻¹ • x) := by
    rw [jellium_apply, jellium_apply, ← jelliumEnergy_const_mul]
    --> ⊢ jelliumEnergy (⇑(dilate R V)) (backgroundCharge e n) x = jelliumEnergy (fun r => R⁻¹ * V r) (backgroundCharge (R⁻¹ • e) n) (R⁻¹ • x)
    simp only [jelliumEnergy, pairEnergy, mutualEnergy, chargePotential, dilate_apply, smul_sub,
      integral_backgroundCharge he, integral_backgroundCharge he', Pi.smul_apply, Finset.smul_sum,
      smul_comm R⁻¹]
  --> energy : (jellium (backgroundCharge e n) (n ^ 2) (dilate R V)) x = R⁻¹ * (jellium (backgroundCharge (R⁻¹ • e) n) (n ^ 2) V) (R⁻¹ • x)
  have drift : bohm (axes 2 _) (fun a => g⁻¹ • Obs.pull (R⁻¹ • .id ℝ _) 0 (v a)) x ≤
      (g * R)⁻¹ * bohm (axes 2 _) v (R⁻¹ • x) := by
    simp only [bohm_apply, Finset.mul_sum, Derivation.map_smul, Obs.deriv_pull]
    --> ⊢ ∑ x_1, ((g⁻¹ • … (∂[(R⁻¹ • ContinuousLinearMap.id ℝ (Config 2 (n ^ 2))) ((axes 2 (n ^ 2)) x_1)] (v x_1))) x + (g⁻¹ • (Obs.pull (R⁻¹ • ContinuousLinearMap.id ℝ (Config 2 (n ^ 2))) 0) (v x_1)) x ^ 2) ≤ ∑ i, (g * R)⁻¹ * ((∂[(axes 2 (n ^ 2)) i] (v i)) (R⁻¹ • x) + (v i) (R⁻¹ • x) ^ 2)
    gcongr with a
    --> a : Fin (n ^ 2) × Fin 2;  a✝ : a ∈ Finset.univ
    --> ⊢ (g⁻¹ • … (∂[… ((axes 2 (n ^ 2)) a)] (v a))) x + (g⁻¹ • … (v a)) x ^ 2 ≤ (g * R)⁻¹ * ((∂[(axes 2 (n ^ 2)) a] (v a)) (R⁻¹ • x) + (v a) (R⁻¹ • x) ^ 2)
    simp [Obs.deriv_apply]
    --> ⊢ g⁻¹ * (R⁻¹ * (fderiv ℝ (⇑(v a)) (R⁻¹ • x)) ((axes 2 (n ^ 2)) a)) + (g⁻¹ * (v a) (R⁻¹ • x)) ^ 2 ≤ R⁻¹ * g⁻¹ * ((fderiv ℝ (⇑(v a)) (R⁻¹ • x)) ((axes 2 (n ^ 2)) a) + (v a) (R⁻¹ • x) ^ 2)
    linear_combination g⁻¹ * v a (R⁻¹ • x) ^ 2 * inv_anti₀ hR le
  --> drift : (bohm ⇑(axes 2 (n ^ 2)) fun a => g⁻¹ • (Obs.pull (R⁻¹ • ContinuousLinearMap.id ℝ (Config 2 (n ^ 2))) 0) (v a)) x ≤ (g * R)⁻¹ * (bohm (⇑(axes 2 (n ^ 2))) v) (R⁻¹ • x)
  have := floor (R⁻¹ • x)
  --> this : ↑n ^ 2 * (b - g * R * δ) ≤ (g • jellium (backgroundCharge (R⁻¹ • e) n) (n ^ 2) V) (R⁻¹ • x) - (bohm (⇑(axes 2 (n ^ 2))) v) (R⁻¹ • x) / 2
  rw [smul_apply, smul_eq_mul] at this
  --> this : ↑n ^ 2 * (b - g * R * δ) ≤ g * (jellium (backgroundCharge (R⁻¹ • e) n) (n ^ 2) V) (R⁻¹ • x) - …
  grw [one_smul, energy, drift]
  --> ⊢ ↑n ^ 2 * (b / (g * R) - δ) ≤ R⁻¹ * (jellium (backgroundCharge (R⁻¹ • e) n) (n ^ 2) V) (R⁻¹ • x) - (g * R)⁻¹ * (bohm (⇑(axes 2 (n ^ 2))) v) (R⁻¹ • x) / 2
  field_simp at this ⊢
  --> this : ↑n ^ 2 * (b - g * R * δ) * 2 ≤ g * (jellium (backgroundCharge ((1 / R) • e) n) (n ^ 2) V) ((1 / R) • x) * 2 - (bohm (⇑(axes 2 (n ^ 2))) v) ((1 / R) • x)
  --> ⊢ ↑n ^ 2 * (b - g * R * δ) * 2 ≤ g * (jellium (backgroundCharge ((1 / R) • e) n) (n ^ 2) V) ((1 / R) • x) * 2 - (bohm (⇑(axes 2 (n ^ 2))) v) ((1 / R) • x)
  linarith

/-- From a bound for a softened gas, in any unit of length, to one for the electron gas. -/
theorem energyAtLeast_of_potential (h : GasAtLeast (R⁻¹ • e) (potential n w) g b)
    (soft : IsSoft (potential n w)) (pos : 0 < n) (he : 0 < cellVolume e) (hR : 0 < R) (le : R ≤ g)
    (up : ℕ → ℕ) (lt : a < (b / g - 2 * π / cellVolume (R⁻¹ • e) * (1 - w 0) / 2) / R) :
    EnergyAtLeast e up a := by
  refine (gasAtLeast_dilate h he hR le).energyAtLeast le_rfl he (soft.dilate he hR) up
    (lt.trans_eq ?_)
  --> ⊢ (b / g - 2 * π / cellVolume (R⁻¹ • e) * (1 - w 0) / 2) / R = b / (g * R) - (∫ (r : Point 2), coulombKernel r - (dilate R (potential n w)) r) / (2 * cellVolume e)
  have (r : Point 2) : coulombKernel r - dilate R (potential n w) r =
      R⁻¹ * (coulombKernel (R⁻¹ • r) - potential n w (R⁻¹ • r)) := by
    simp [dilate_apply, coulombKernel, norm_smul, abs_of_pos hR]
    --> ⊢ ‖r‖⁻¹ - R⁻¹ * (potential n w) (R⁻¹ • r) = R⁻¹ * (‖r‖⁻¹ * R - (potential n w) (R⁻¹ • r))
    field
  rw [funext this, integral_const_mul, Measure.integral_comp_inv_smul_of_nonneg _
    (fun r => coulombKernel r - potential n w r) hR.le,
    (integral_coulombKernel_sub_potential pos).2, cellVolume_smul, finrank_euclideanSpace_fin,
    smul_eq_mul]
  --> ⊢ (b / g - 2 * π / (R⁻¹ ^ 2 * cellVolume e) * (1 - w 0) / 2) / R = b / (g * R) - R⁻¹ * (R ^ 2 * (2 * π * (1 - w 0))) / (2 * cellVolume e)
  field

end Jellium.Calculus

end Calculus.Interaction

/-! # Part 6. Infinitely many inequalities from finitely many

The physics ends here. This part is numerical analysis: how a finite computation can show that a
function, or a matrix of functions, is nonnegative on a whole region.
-/

section Calculus.Degree

/-! # Polynomial curves

We write a polynomial of degree `d` as a combination of the terms `t ^ k * (1 - t) ^ (d - k)`. These
are nonnegative between `0` and `1`, so there the curve stays in any cone that holds its
coefficients. -/

open Finset

namespace Jellium.Calculus

variable {A M : Type*} [CommRing A] [Algebra ℝ A] [AddCommGroup M] [Module ℝ M] {d d' n : ℕ}
  {f : ℝ → M}

/-- The curve `f` is a polynomial of degree at most `d`. -/
def HasDegree (d : ℕ) (f : ℝ → M) : Prop :=
  ∃ c : ℕ → M, ∀ t, f t = ∑ k ∈ range (d + 1), (t ^ k * (1 - t) ^ (d - k)) • c k

namespace HasDegree

theorem const (c : M) : HasDegree d fun _ => c := ⟨fun k => (d.choose k : ℝ) • c, fun t => by
  --> ⊢ (fun x => c) t = ∑ k ∈ range (d + 1), (t ^ k * (1 - t) ^ (d - k)) • (fun k => ↑(d.choose k) • c) k
  simp only [smul_smul, ← sum_smul, ← add_pow, add_sub_cancel, one_pow, one_smul]⟩

protected theorem sum {f : ℕ → ℝ → M} (h : ∀ i < n, HasDegree d (f i)) :
    HasDegree d fun t => ∑ i ∈ range n, f i t := by
  choose! c eq using h
  --> c : ℕ → ℕ → M
  --> eq : ∀ i < n, ∀ (t : ℝ), f i t = ∑ k ∈ range (d + 1), (t ^ k * (1 - t) ^ (d - k)) • c i k
  refine ⟨fun k => ∑ i ∈ range n, c i k, fun t => ?_⟩
  --> t : ℝ
  --> ⊢ (fun t => ∑ i ∈ range n, f i t) t = ∑ k ∈ range (d + 1), (t ^ k * (1 - t) ^ (d - k)) • (fun k => ∑ i ∈ range n, c i k) k
  simp only [smul_sum, sum_comm (t := range n)]
  --> ⊢ ∑ i ∈ range n, f i t = ∑ y ∈ range n, ∑ x ∈ range (d + 1), (t ^ x * (1 - t) ^ (d - x)) • c y x
  exact sum_congr rfl fun i hi => eq i (mem_range.1 hi) t

theorem smul [Module A M] [IsScalarTower ℝ A M] {a : ℝ → A} (ha : HasDegree d a)
    (hf : HasDegree d' f) : HasDegree (d + d') fun t => a t • f t := by
  obtain ⟨⟨b, ha⟩, c, hf⟩ := And.intro ha hf
  --> b : ℕ → A;  ha : ∀ (t : ℝ), a t = ∑ k ∈ range (d + 1), (t ^ k * (1 - t) ^ (d - k)) • b k;  c : ℕ → M
  --> hf : ∀ (t : ℝ), f t = ∑ k ∈ range (d' + 1), (t ^ k * (1 - t) ^ (d' - k)) • c k
  simp only [ha, hf, sum_smul_sum]
  --> ⊢ HasDegree (d + d') fun t => ∑ i ∈ range (d + 1), ∑ j ∈ range (d' + 1), ((t ^ i * (1 - t) ^ (d - i)) • b i) • (t ^ j * (1 - t) ^ (d' - j)) • c j
  refine .sum fun i hi => .sum fun j hj => ⟨Pi.single (i + j) (b i • c j), fun t => ?_⟩
  --> i : ℕ;  hi : i < d + 1;  j : ℕ;  hj : j < d' + 1;  t : ℝ
  --> ⊢ (fun t => …) t = ∑ k ∈ range (d + d' + 1), (t ^ k * (1 - t) ^ (d + d' - k)) • Pi.single (i + j) (b i • c j) k
  simp only [Pi.single_apply, smul_ite_zero, sum_ite_eq', mem_range]
  --> ⊢ … = if i + j < d + d' + 1 then (t ^ (i + j) * (1 - t) ^ (d + d' - (i + j))) • b i • c j else 0
  rw [ite_eq_left (by omega), smul_smul_smul_comm,
    show d + d' - (i + j) = d - i + (d' - j) by omega, pow_add, pow_add, smul_eq_mul,
    mul_mul_mul_comm]

theorem mono (h : HasDegree d f) (le : d ≤ d') : HasDegree d' f := by
  simpa only [one_smul, Nat.sub_add_cancel le] using (const (d := d' - d) (1 : ℝ)).smul h

protected theorem prod {f : ℕ → ℝ → A} {d : ℕ → ℕ} (h : ∀ i, HasDegree (d i) (f i)) :
    HasDegree (∑ i ∈ range n, d i) fun t => ∏ i ∈ range n, f i t := by
  induction n with
  --> ⊢ HasDegree (∑ i ∈ range 0, d i) fun t => ∏ i ∈ range 0, f i t
  | zero => exact .const 1
  --> ih : HasDegree (∑ i ∈ range n, d i) fun t => ∏ i ∈ range n, f i t
  --> ⊢ HasDegree (∑ i ∈ range (n + 1), d i) fun t => ∏ i ∈ range (n + 1), f i t
  | succ n ih => simpa only [sum_range_succ, prod_range_succ, smul_eq_mul] using ih.smul (h n)

theorem map (h : HasDegree d f) (L : M →ₗ[ℝ] A) : HasDegree d fun t => L (f t) :=
  let ⟨c, eq⟩ := h
  ⟨L ∘ c, by simp [eq]⟩

theorem eq_const (h : HasDegree 0 f) (t : ℝ) : f t = f 0 := by
  obtain ⟨c, eq⟩ := h
  --> c : ℕ → M;  eq : ∀ (t : ℝ), f t = ∑ k ∈ range (0 + 1), (t ^ k * (1 - t) ^ (0 - k)) • c k
  simp [eq]

-- Left out here: 13 repetitive declarations (couple_succ, couple_spec, node_find_spec, …, moved).
end HasDegree
end Jellium.Calculus
end Calculus.Degree
section Calculus.NodeFacts
open Finset Numerics
namespace Jellium.Calculus
variable {A B : Type*} [CommRing A] [Algebra ℝ A] [CommRing B] [Algebra ℝ B] (φ : ℕ → A)
  (n t a b f : ℕ)

theorem evalTerm_moved : evalTerm (moved φ f) n t = (term_coeff n t * term_factor f n t) •
    ∏ i ∈ range (node_width n), φ (atom_image f (term_atom n t i)) := by
  simp only [evalTerm, moved, prod_smul, mul_smul, term_factor]

theorem evalNode_image : evalNode φ (node_find 3 a f) = evalNode (moved φ f) a := …  -- left out, as it's much like another proof

theorem derivation_prod_range (D : Derivation ℝ A A) : D (∏ i ∈ range n, φ i) =
    ∑ j ∈ range n, ∏ i ∈ range n, if i = j then D (φ i) else φ i := …  -- left out, as it's much like another proof

theorem evalNode_deriv (D : Derivation ℝ A A)
    (h : ∀ x, D (φ x) = atom_deriv_factor b x • φ (atom_deriv b x)) :
    evalNode φ (node_find 4 a b) = D (evalNode φ a) := …  -- left out, as it's much like another proof

@[simp] theorem evalNode_nought : evalNode φ Nought = 0 := by simp [Nought, Ratio, evalNode_leaf]

/-- An expression whose atoms have been inspected depends only on such atoms. -/
theorem evalNode_inspected {φ ψ : ℕ → A} (grade : ℕ → ℕ) (h : ∀ x, grade x ≤ b → φ x = ψ x) :
    letI m :=
      if ∀ t < node_size n, ∀ i < node_width n, grade (term_atom n t i) ≤ b then n else Nought
    evalNode φ m = evalNode ψ m := by
  split_ifs with all
  --> all : ∀ t < node_size n, ∀ i < node_width n, grade (term_atom n t i) ≤ b
  --> ⊢ evalNode φ n = evalNode ψ n
  · simp +contextual [evalNode, evalTerm, h, all]
  --> all : ¬∀ t < node_size n, ∀ i < node_width n, grade (term_atom n t i) ≤ b
  --> ⊢ evalNode φ Nought = evalNode ψ Nought
  · simp

/-! ## Identities -/

omit [Algebra ℝ A] in
theorem prod_eq_of_count_le {x y : ℕ → ℕ} (h : ∀ i < n,
    (∑ j ∈ range n, if x i = x j then 1 else 0) ≤ ∑ j ∈ range n, if x i = y j then 1 else 0) :
    ∏ i ∈ range n, φ (x i) = ∏ i ∈ range n, φ (y i) := by
  suffices (range n).1.map x = (range n).1.map y by
    --> this : Multiset.map x (range n).val = Multiset.map y (range n).val
    simpa only [Multiset.map_map, prod_map_val, Function.comp] using congr(($this |>.map φ).prod)
  refine Multiset.eq_of_le_of_card_le (Multiset.le_iff_count.2 fun z => ?_) (by simp)
  --> z : ℕ
  --> ⊢ Multiset.count z (Multiset.map x (range n).val) ≤ Multiset.count z (Multiset.map y (range n).val)
  by_cases mem : z ∈ (range n).1.map x
  --> mem : z ∈ Multiset.map x (range n).val
  · obtain ⟨i, hi, rfl⟩ := Multiset.mem_map.1 mem
    --> i : ℕ;  hi : i ∈ (range n).val;  mem : x i ∈ Multiset.map x (range n).val
    --> ⊢ Multiset.count (x i) (Multiset.map x (range n).val) ≤ Multiset.count (x i) (Multiset.map y (range n).val)
    simpa only [← card_filter, Multiset.count_map, card_def, filter_val] using h i (mem_range.1 hi)
  --> mem : z ∉ Multiset.map x (range n).val
  · simp only [Multiset.count_eq_zero.2 mem, zero_le]

/-- **The terms of an identity cancel**, once each has been moved. -/
theorem sum_evalTerm_moved {k : ℕ} (h : ∀ p < node_size (identity_node k), ledger_sound k p = 1) :
    ∑ t ∈ range (node_size (identity_node k)),
      evalTerm (moved φ (ledger_move k t)) (identity_node k) t = 0 := by
  simp only [ledger_sound, ledger_alike, one_ne_zero.ite_eq_left_iff] at h
  simp only [evalTerm_moved, ← ledger_coeff.eq_1]
  --> ⊢ ∑ i ∈ range (node_size (identity_node k)), ledger_coeff k i • ∏ i_1 ∈ range (node_width (identity_node k)), φ (atom_image (ledger_move k i) (term_atom (identity_node k) i i_1)) = 0
  generalize identity_node k = n at h
  --> n : ℕ
  --> ⊢ ∑ i ∈ range (node_size n), ledger_coeff k i • ∏ i_1 ∈ range (node_width n), φ (atom_image (ledger_move k i) (term_atom n i i_1)) = 0
  choose inside rises balance alike using h
  --> inside : ∀ p < node_size n, ledger_term k p < node_size n
  --> rises : ∀ p < node_size n, p + 1 = node_size n ∨ ledger_rank k (ledger_term k p) < ledger_rank k (ledger_term k (p + 1))
  --> balance : ∀ p < node_size n, ledger_balance k (p + 1) = ledger_balance k p + ledger_coeff k (ledger_term k p)
  have inj : Set.InjOn (ledger_term k) (range (node_size n)) := coe_range _ ▸
    .of_comp (g := ledger_rank k) (strictMonoOn_of_lt_add_one Set.ordConnected_Iio
      fun p _ hp next => (rises p hp).resolve_left (ne_of_lt next)).injOn
  rw [← eq_of_subset_of_card_le (t := range (node_size n))
    (image_subset_iff.2 (by simpa using inside)) (card_image_of_injOn inj).ge, sum_image inj]
  --> ⊢ ∑ x ∈ range (node_size n), ledger_coeff k (ledger_term k x) • ∏ i ∈ range (node_width n), φ (atom_image (ledger_move k (ledger_term k x)) (term_atom n (ledger_term k x) i)) = 0
  refine (sum_range_induction _ (fun p => if p = node_size n then 0 else ledger_balance k p •
    ∏ i ∈ range (node_width n), φ (atom_image (ledger_move k (ledger_term k p))
      (term_atom n (ledger_term k p) i))) (by simp [ledger_balance]) _ fun p hp => ?_).trans
    (ite_eq_left rfl)
  --> p : ℕ;  hp : p < node_size n  ⊢ (long)
  rw [ite_eq_right hp.ne, ← add_smul, ← balance p hp]
  --> ⊢ (if p + 1 = node_size n then 0 else ledger_balance k (p + 1) • ∏ i ∈ range (node_width n), φ (atom_image (ledger_move k (ledger_term k (p + 1))) (term_atom n (ledger_term k (p + 1)) i))) = ledger_balance k (p + 1) • ∏ i ∈ range (node_width n), φ (atom_image (ledger_move k (ledger_term k p)) (term_atom n (ledger_term k p) i))
  obtain zero | ⟨ne, same⟩ := alike p hp
  --> zero : ledger_balance k (p + 1) = 0
  · simp [zero]
  --> ne : p + 1 ≠ node_size n
  · rw [ite_eq_right ne, prod_eq_of_count_le φ _ same]

/-- The assertions about identities. -/
structure NodeFacts : Prop where
  symmetry : ∀ j < ledger_symmetries, ∀ a < 8, ∀ b < a,
    root_image (ledger_symmetry j) a ≠ root_image (ledger_symmetry j) b
  others : ∀ k < identity_count - 1, ∀ p < node_size (identity_node (k + 1)),
    ledger_sound (k + 1) p = 1
  first : ∀ p < node_size (identity_node 0), ledger_sound 0 p = 1

end Jellium.Calculus

end Calculus.NodeFacts

section Calculus.AtomFacts

/-! # What the atoms and formulas mean

An expression stands for an observable of a sample, once we say which charges its roots are. The
checker's rules for moving and differentiating atoms are right, so its formulas mean what their
names suggest. -/

open Finset Function Numerics

namespace Jellium.Calculus

open Ground

attribute [-simp] RCLike.star_def BooleanRing.mul_add_mul

/-! ## Moves -/

section

variable {f a b n : ℕ}

theorem root_image_le (ha : a ≤ 7) : root_image f a ≤ 7 := by grind [root_image]

@[simp] theorem root_image_zero : root_image f 0 = 0 := rfl

theorem root_image_of_lt (h : f < 8) : root_image f = id := …  -- left out, as it's much like another proof

theorem root_move_spec (ha : a < 7) (hb : b ≤ 7) :
    root_move (a + 1) b % 2 = 0 ∧ root_image (root_move (a + 1) b) = update id (a + 1) b := by
  have : ∀ a < 7, ∀ b ≤ 7, root_move (a + 1) b % 2 = 0 ∧
    ∀ c ≤ 7, root_image (root_move (a + 1) b) c = if c = a + 1 then b else c := by decide +kernel
  refine (this a ha b hb).imp id fun h => funext fun c => ?_
  --> h : ∀ c ≤ 7, root_image (root_move (a + 1) b) c = if c = a + 1 then b else c;  c : ℕ
  --> ⊢ root_image (root_move (a + 1) b) c = update id (a + 1) b c
  rcases le_or_gt c 7 with hc | hc
  --> hc : c ≤ 7
  · rw [h c hc, update_apply, id]
  --> hc : 7 < c
  · rw [root_image, ite_eq_left (.inr hc), update_of_ne (by omega), id]

theorem root_move_between : ∀ a ≤ 7, ∀ b ≤ 7, letI f := root_move 1 a + root_move 2 b
    f % 2 = 0 ∧ root_image f 1 = a ∧ root_image f 2 = b := by decide +kernel

theorem isShuffle_root_image (ne : ∀ a < 8, ∀ b < a, root_image f a ≠ root_image f b)
    (le : ∀ a < n + 1, root_image f a ≤ n) : IsShuffle n (root_image f) := by
  have fixed (a) (ha : 7 < a) : root_image f a = a := ite_eq_left (.inr ha)
  have small := @root_image_le f
  --> small : ∀ {a : ℕ}, a ≤ 7 → root_image f a ≤ 7
  have zero := @root_image_zero f
  --> zero : root_image f 0 = 0
  generalize root_image f = σ at *
  --> σ : ℕ → ℕ;  ne : ∀ a < 8, ∀ b < a, σ a ≠ σ b;  le : ∀ a < n + 1, σ a ≤ n
  --> fixed : ∀ (a : ℕ), 7 < a → σ a = a;  small : ∀ {a : ℕ}, a ≤ 7 → σ a ≤ 7;  zero : σ 0 = 0
  --> ⊢ IsShuffle n σ
  have inj : σ.Injective := .of_lt_imp_ne (by grind)
  have onto {k} (h : ∀ a ≤ k, σ a ≤ k) :=
    ((Set.finite_Iic k).injOn_iff_bijOn_of_mapsTo (f := σ) h).1 inj.injOn
  --> onto : ∀ {k : ℕ}, (∀ a ≤ k, σ a ≤ k) → Set.BijOn σ (Set.Iic k) (Set.Iic k)
  have iff {k} (h : ∀ a ≤ k, σ a ≤ k) (a) : σ a ≤ k ↔ a ≤ k :=
    (Set.ext_iff.1 (onto h).image_eq _).symm.trans inj.mem_set_image
  refine ⟨⟨inj, fun a => ?_⟩, fun a => ⟨iff (by simpa) a, iff (by grind) a, iff @small a⟩⟩
  --> a : ℕ  ⊢ ∃ a_1, σ a_1 = a
  exact (onto (k := max a 7) (by grind)).surjOn.subset_range (by simp)

theorem isShuffle_root_image_zero : IsShuffle n (root_image 0) :=
  root_image_of_lt (f := 0) (by simp) ▸ ⟨bijective_id, by simp⟩

end

/-- An odd move conjugates. -/
noncomputable def mirror {N : ℕ} (f : ℕ) : Quantity N →ₐ[ℝ] Quantity N :=
  if f % 2 = 0 then .id ℝ _
  else { starRingEnd _ with commutes' := fun _ => Obs.ext fun _ => Complex.conj_ofReal _ }

theorem mirror_apply {N : ℕ} (f : ℕ) (x : Quantity N) :
    mirror f x = if f % 2 = 0 then x else star x := by
  rw [mirror]
  split_ifs <;> rfl

/-! ## Jets -/

variable {e : Fin 2 → Point 2} {V : Obs (Point 2) ℝ} {g : ℝ} (s : Sample e V g)
  (ρ : ℕ → Charge (s.n ^ 2)) (F : Quantity (s.n ^ 2) × ℝ) (f p l : ℕ)

/-- The pair `F` stands for `F.1 + F.2 * log ψ`. This is its derivative at the place `p`. -/
noncomputable def derive : Quantity (s.n ^ 2) × ℝ :=
  (nabla (ρ (p / 2)) p F.1 + F.2 • velocity s.state.1 (ρ (p / 2)) p, 0)

/-- The derivative at a list of places. -/
noncomputable def deriveAll (l : ℕ) : Quantity (s.n ^ 2) × ℝ :=
  if l = 0 then F else derive s ρ (deriveAll ((l - 1) / 16)) ((l - 1) % 16)

theorem deriveAll_cons (hp : p < 16) :
    deriveAll s ρ F (16 * l + p + 1) = derive s ρ (deriveAll s ρ F l) p := by
  rw [deriveAll, ite_eq_right (by omega)]
  --> ⊢ derive s ρ (deriveAll s ρ F ((16 * l + p + 1 - 1) / 16)) ((16 * l + p + 1 - 1) % 16) = derive s ρ (deriveAll s ρ F l) p
  congr 2 <;> omega

theorem deriveAll_insert (hp : p < 16) :
    deriveAll s ρ F (jet_insert p l) = derive s ρ (deriveAll s ρ F l) p := by
  fun_induction jet_insert p l with
  --> h✝ : l = 0 ∨ p ≤ (l - 1) % 16  ⊢ deriveAll s ρ F (16 * l + p + 1) = derive s ρ (deriveAll s ρ F l) p
  | case1 l => exact deriveAll_cons s ρ F p l hp
  | case2 l h ih =>
    --> h : ¬(l = 0 ∨ p ≤ (l - 1) % 16)
    --> ih : deriveAll s ρ F (jet_insert p ((l - 1) / 16)) = derive s ρ (deriveAll s ρ F ((l - 1) / 16)) p
    --> ⊢ deriveAll s ρ F (16 * jet_insert p ((l - 1) / 16) + (l - 1) % 16 + 1) = derive s ρ (deriveAll s ρ F l) p
    rw [deriveAll_cons _ _ _ _ _ (by omega), ih, deriveAll.eq_1 _ _ _ l, ite_eq_right (by omega)]
    --> ⊢ derive s ρ (derive s ρ (deriveAll s ρ F ((l - 1) / 16)) p) ((l - 1) % 16) = derive s ρ (derive s ρ (deriveAll s ρ F ((l - 1) / 16)) ((l - 1) % 16)) p
    simp only [derive, map_add, Derivation.map_smul_of_tower, zero_smul]
    rw [wirtinger_comm, nabla_velocity]

theorem deriveAll_image : deriveAll s ρ (F.map (mirror f) id) (jet_image f l) =
    (deriveAll s (ρ ∘ root_image f) F l).map (mirror f) id := by
  fun_induction deriveAll s (ρ ∘ root_image f) F l with rw [jet_image]
  --> ⊢ deriveAll s ρ (Prod.map (⇑(mirror f)) id F) (if 0 = 0 then 0 else jet_insert (2 * root_image f ((0 - 1) % 16 / 2) + ((0 - 1) % 16 + f) % 2) (jet_image f ((0 - 1) / 16))) = Prod.map (⇑(mirror f)) id F
  | case1 => rw [ite_eq_left rfl, deriveAll, ite_eq_left rfl]
  | case2 l h ih =>
    --> h : ¬l = 0
    --> ih : deriveAll s ρ (Prod.map (⇑(mirror f)) id F) (jet_image f ((l - 1) / 16)) = Prod.map (⇑(mirror f)) id (deriveAll s (ρ ∘ root_image f) F ((l - 1) / 16))
    --> ⊢ deriveAll s ρ (Prod.map (⇑(mirror f)) id F) (if l = 0 then 0 else jet_insert (2 * root_image f ((l - 1) % 16 / 2) + ((l - 1) % 16 + f) % 2) (jet_image f ((l - 1) / 16))) = Prod.map (⇑(mirror f)) id (derive s (ρ ∘ root_image f) (deriveAll s (ρ ∘ root_image f) F ((l - 1) / 16)) ((l - 1) % 16))
    have := @root_image_le f ((l - 1) % 16 / 2)
    --> this : (l - 1) % 16 / 2 ≤ 7 → root_image f ((l - 1) % 16 / 2) ≤ 7
    rw [ite_eq_right h, deriveAll_insert _ _ _ _ _ (by omega), ih, derive, derive, nabla,
      ← wirtinger_mod, ← velocity_mod, Nat.mul_add_mod, ← Nat.add_mod_mod]
    generalize (l - 1) % 16 = p
    --> p : ℕ  ⊢ (long)
    rcases f.mod_two_eq_zero_or_one with h | h <;>
      simp [Nat.mul_add_div, mirror_apply, h, star_wirtinger, star_velocity]

theorem reaches_deriveAll : Reaches (jet_reach l) (deriveAll s · F l) := fun ρ σ eq => by
  --> ⊢ (fun x => deriveAll s x F l) ρ = (fun x => deriveAll s x F l) σ
  dsimp only
  --> ⊢ deriveAll s ρ F l = deriveAll s σ F l
  fun_induction jet_reach l with rw [deriveAll, deriveAll.eq_1 _ σ]
  --> eq : ∀ a ≤ 0, ρ a = σ a
  --> ⊢ (if 0 = 0 then F else derive s ρ (deriveAll s ρ F ((0 - 1) / 16)) ((0 - 1) % 16)) = if 0 = 0 then F else derive s σ (deriveAll s σ F ((0 - 1) / 16)) ((0 - 1) % 16)
  | case1 => rfl
  --> h✝ : ¬l = 0
  --> ih : (∀ a ≤ jet_reach ((l - 1) / 16), ρ a = σ a) → deriveAll s ρ F ((l - 1) / 16) = deriveAll s σ F ((l - 1) / 16)
  --> eq : ∀ a ≤ max ((l - 1) % 16 / 2) (jet_reach ((l - 1) / 16)), ρ a = σ a
  --> ⊢ (if l = 0 then F else derive s ρ (deriveAll s ρ F ((l - 1) / 16)) ((l - 1) % 16)) = if l = 0 then F else derive s σ (deriveAll s σ F ((l - 1) / 16)) ((l - 1) % 16)
  | case2 l _ ih => rw [ih (by grind), derive, derive, eq _ (le_max_left ..)]

/-! ## Atoms -/

/-- Values for the numbers of a derivation. -/
structure Numbers where
  /-- The number with a given index. -/
  get : ℕ → ℝ
  get_zero : get 0 = 1

/-- The weights of a named kernel. -/
noncomputable def Numbers.weights (num : Numbers) (k i : ℕ) : ℝ := num.get (kernel_start k + i)

/-- A named kernel. -/
noncomputable def Numbers.kernel (num : Numbers) (k : ℕ) : Kernel :=
  radial (kernel_seed k) (kernel_low k) (kernel_length k) (num.weights k)

/-- The value of an atom of rank zero. -/
noncomputable def Numbers.atom (num : Numbers) (kind k l : ℕ) : ℝ :=
  if kind = 0 then num.get l
  else origin l (kernel_seed k) (kernel_low k) (kernel_length k) (num.weights k)

/-- The value of a constant expression. -/
noncomputable def Numbers.value (num : Numbers) (n : ℕ) : ℝ :=
  evalNode (fun x => num.atom (atom_kind x) (atom_name x) (atom_jet x)) (Ranked n 0)

/-- Planck's constant. -/
noncomputable def Numbers.planck (num : Numbers) : ℝ := num.get (gas_number 3)

/-- Values for the numbers and the marks. -/
structure Model where
  /-- The numbers. -/
  num : Numbers
  /-- A named mark at three charges. -/
  marks : ℕ → Charge (s.n ^ 2) → Charge (s.n ^ 2) → Charge (s.n ^ 2) → Quantity (s.n ^ 2)

/-- What an atom of the kind `4` or more differentiates. -/
noncomputable def subject {N : ℕ} (ħ : ℝ) (kind : ℕ) (m : Quantity N) : Quantity N × ℝ :=
  if kind = 4 then (0, ħ) else (if kind = 5 then m.re.ofReal else if kind = 6 then m else star m, 0)

theorem atom_fields (x : ℕ) :
    atom_kind x ≤ 7 ∧ atom_a x ≤ 7 ∧ atom_b x ≤ 7 ∧ atom_c x ≤ 7 ∧ atom_name x < 65536 := by
  unfold atom_kind atom_a atom_b atom_c atom_name
  --> ⊢ x % 8 ≤ 7 ∧ x / 8 % 8 ≤ 7 ∧ x / 64 % 8 ≤ 7 ∧ x / 512 % 8 ≤ 7 ∧ x / 4096 % 65536 < 65536
  omega

namespace Model

variable {s} (M : Model s) {kind a b c k n : ℕ} (x y q t : ℕ)

/-- The value of the atom with these fields. -/
noncomputable def meaning (kind a b c k l : ℕ) : Quantity (s.n ^ 2) :=
  if kind < 3 then (if kind < 2 then M.num.atom kind k l else (s.n ^ 2 - l : ℕ) : ℝ) • 1
  else if kind = 3 then s.bond (ρ a) (ρ b) (jet (couple_left l) (couple_right l) (M.num.kernel k))
  else (deriveAll s ρ (subject M.num.planck kind (M.marks k (ρ a) (ρ b) (ρ c))) l).1

/-- The value of an atom. -/
noncomputable def atom : Quantity (s.n ^ 2) :=
  M.meaning ρ (atom_kind x) (atom_a x) (atom_b x) (atom_c x) (atom_name x) (atom_jet x)

theorem atom_code (h : kind ≤ 7 ∧ a ≤ 7 ∧ b ≤ 7 ∧ c ≤ 7 ∧ k < 65536) :
    M.atom ρ (atom_code kind a b c k l) = M.meaning ρ kind a b c k l := by
  unfold atom Numerics.atom_code atom_kind atom_a atom_b atom_c atom_name atom_jet
  congr 1 <;> omega

variable {ρ}

theorem atom_bond (hρ : IsLabelling ρ) (ha : a ≤ 7) (hb : b ≤ 7) (hk : k < 65536) :
    bond_factor a b p q • M.atom ρ (bond_atom a b k p q) =
      s.bond (ρ a) (ρ b) (jet p q (M.num.kernel k)) := by
  rw [bond_factor, bond_atom]
  --> ⊢ (if a = b ∧ a ≠ 0 then ↑(if p = q then 1 else 0) else if b < a then (-1) ^ (p + q) else 1) • atom ρ M (if a = b ∧ a ≠ 0 then Numerics.atom_code 1 0 0 0 k p else Numerics.atom_code 3 (min a b) (max a b) 0 k (couple p q)) = …
  by_cases h : a = b ∧ a ≠ 0
  --> h : a = b ∧ a ≠ 0
  · obtain ⟨i, hi⟩ := hρ.exists_some a
    --> i : Fin (s.n ^ 2);  hi : ρ a = some i
    rw [ite_eq_left h, ite_eq_left h, atom_code _ _ _ (by omega), ← h.1, hi]
    --> ⊢ ↑(if p = q then 1 else 0) • meaning ρ M 1 0 0 0 k p = (s.bond (some i) (some i)) ((jet p q) (M.num.kernel k))
    ext
    --> x✝ : Config 2 (s.n ^ 2)
    --> ⊢ (↑(if p = q then 1 else 0) • meaning ρ M 1 0 0 0 k p) x✝ = ((s.bond (some i) (some i)) ((jet p q) (M.num.kernel k))) x✝
    simp [meaning, Numbers.atom, Numbers.kernel, jet_radial_zero, -ite_smul,
      apply_ite Complex.ofReal]
  --> h : ¬(a = b ∧ a ≠ 0)
  rw [ite_eq_right h, ite_eq_right h, atom_code _ _ _ (by omega)]
  --> ⊢ (if b < a then (-1) ^ (p + q) else 1) • meaning ρ M 3 (min a b) (max a b) 0 k (couple p q) = …
  split_ifs with lt
  --> lt : b < a  ⊢ (-1) ^ (p + q) • … = …
  · rw [Numbers.kernel, bond_swap _ _ _ fun _ => jet_radial_neg .., ← Complex.coe_smul]
    --> ⊢ ↑((-1) ^ (p + q)) • … = (-1) ^ (p + q) • (bond (backgroundCharge e s.n) (ρ b) (ρ a)) ((jet p q) (radial (kernel_seed k) (kernel_low k) (kernel_length k) (M.num.weights k)))
    simp [meaning, lt.le, Numbers.kernel]
  --> lt : ¬b < a
  --> ⊢ 1 • meaning ρ M 3 (min a b) (max a b) 0 k (couple p q) = (s.bond (ρ a) (ρ b)) ((jet p q) (M.num.kernel k))
  · simp [meaning, not_lt.1 lt]

theorem moved_atom (hρ : IsLabelling ρ) :
    moved (M.atom ρ) f = fun x => mirror f (M.atom (ρ ∘ root_image f) x) := by
  funext x
  --> x : ℕ  ⊢ moved (atom ρ M) f x = (mirror f) (atom (ρ ∘ root_image f) M x)
  obtain ⟨_, ha, hb, hc, hk⟩ := atom_fields x
  --> left✝ : atom_kind x ≤ 7;  ha : atom_a x ≤ 7;  hb : atom_b x ≤ 7;  hc : atom_c x ≤ 7
  --> hk : atom_name x < 65536
  apply root_image_le (f := f) at ha
  --> ha : root_image f (atom_a x) ≤ 7
  apply root_image_le (f := f) at hb
  --> hb : root_image f (atom_b x) ≤ 7
  apply root_image_le (f := f) at hc
  --> hc : root_image f (atom_c x) ≤ 7
  dsimp only [moved, atom_image, atom_image_factor]
  obtain h | h | h := lt_trichotomy (atom_kind x) 3
  --> h : atom_kind x < 3  ⊢ (long)
  · simp only [h, h.ne, ite_true, ite_false, one_smul, atom, meaning, map_smul, map_one]
  --> h : atom_kind x = 3  ⊢ (long)
  · simp only [h, lt_irrefl, ite_true, ite_false, atom.eq_1 _ _ x, meaning, mirror_apply]
    split_ifs
    --> h✝ : f % 2 = 0
    --> ⊢ bond_factor (root_image f (atom_a x)) (root_image f (atom_b x)) (atom_up x) (atom_down x) • atom ρ M (bond_atom (root_image f (atom_a x)) (root_image f (atom_b x)) (atom_name x) (atom_up x) (atom_down x)) = (s.bond ((ρ ∘ root_image f) (atom_a x)) ((ρ ∘ root_image f) (atom_b x))) ((jet (couple_left (atom_jet x)) (couple_right (atom_jet x))) (M.num.kernel (atom_name x)))
    · exact M.atom_bond _ _ hρ ha hb hk
    --> h✝ : ¬f % 2 = 0
    --> ⊢ bond_factor (root_image f (atom_a x)) (root_image f (atom_b x)) (atom_up x) (atom_down x) • atom ρ M (bond_atom (root_image f (atom_a x)) (root_image f (atom_b x)) (atom_name x) (atom_down x) (atom_up x)) = star ((s.bond ((ρ ∘ root_image f) (atom_a x)) ((ρ ∘ root_image f) (atom_b x))) ((jet (couple_left (atom_jet x)) (couple_right (atom_jet x))) (M.num.kernel (atom_name x))))
    rw [star_bond, star_jet, Numbers.kernel, star_radial]
    --> ⊢ … = (bond (backgroundCharge e s.n) ((ρ ∘ root_image f) (atom_a x)) ((ρ ∘ root_image f) (atom_b x))) ((jet (couple_right (atom_jet x)) (couple_left (atom_jet x))) (radial (kernel_seed (atom_name x)) (kernel_low (atom_name x)) (kernel_length (atom_name x)) (M.num.weights (atom_name x))))
    convert M.atom_bond (atom_down x) (atom_up x) hρ ha hb hk using 2 <;> try rfl
    --> ⊢ … = bond_factor (root_image f (atom_a x)) (root_image f (atom_b x)) (atom_down x) (atom_up x)
    simp only [bond_factor, add_comm, eq_comm (a := atom_up x)]
  --> h : 3 < atom_kind x  ⊢ (long)
  · simp only [h.not_gt, h.ne', ite_false, one_smul, atom.eq_1 _ _ x, meaning]
    rw [atom_code _ _ _ (by grind), meaning, ite_eq_right (by grind), ite_eq_right (by grind),
      ← Prod.map_fst (mirror f) id, ← deriveAll_image]
    congr 2
    --> ⊢ subject M.num.planck (if atom_kind x < 6 ∨ f % 2 = 0 then atom_kind x else 13 - atom_kind x) (M.marks (atom_name x) (ρ (root_image f (atom_a x))) (ρ (root_image f (atom_b x))) (ρ (root_image f (atom_c x)))) = Prod.map (⇑(mirror f)) id (subject M.num.planck (atom_kind x) (M.marks (atom_name x) ((ρ ∘ root_image f) (atom_a x)) ((ρ ∘ root_image f) (atom_b x)) ((ρ ∘ root_image f) (atom_c x))))
    have real (m : Quantity (s.n ^ 2)) : star m.re.ofReal = m.re.ofReal := by ext; /-> x✝ : Config 2 (s.n ^ 2)  ⊢ (star (Obs.ofReal (Obs.re m))) x✝ = (Obs.ofReal (Obs.re m)) x✝ -/ simp
    interval_cases atom_kind x <;> by_cases h : f % 2 = 0 <;> simp [subject, mirror_apply, h, real]

theorem nabla_atom (hρ : IsLabelling ρ) (hp : 2 ≤ p ∧ p < 16) :
    nabla (ρ (p / 2)) p (M.atom ρ x) = atom_deriv_factor p x • M.atom ρ (atom_deriv p x) := by
  have fields := atom_fields x
  --> fields : atom_kind x ≤ 7 ∧ atom_a x ≤ 7 ∧ atom_b x ≤ 7 ∧ atom_c x ≤ 7 ∧ atom_name x < 65536
  rw [atom_deriv, atom_deriv_factor, atom, meaning]
  obtain h | h | h := lt_trichotomy (atom_kind x) 3
  --> h : atom_kind x < 3  ⊢ (long)
  · simp [h, -ite_smul]
  --> h : atom_kind x = 3  ⊢ (long)
  · rw [ite_eq_right h.not_lt, ite_eq_right h.not_lt, atom_code _ _ _ fields, ite_eq_left h,
      nabla_bond _ _ _ _ _ (hρ.eq_none.not.2 (by omega)), ← Complex.coe_smul, ladder,
      ← wirtinger_mod]
    congr 1
    --> ⊢ ((if ρ (atom_a x) = ρ (p / 2) then 1 else 0) - if ρ (atom_b x) = ρ (p / 2) then 1 else 0) = ↑(if atom_kind x < 3 ∨ atom_kind x = 4 ∧ atom_jet x = 0 then 0 else if atom_kind x = 3 then ↑(if atom_a x = p / 2 then 1 else 0) - ↑(if atom_b x = p / 2 then 1 else 0) else 1)
    · simp [h, hρ.eq_iff, fields, show p / 2 ≤ 7 by omega, apply_ite Complex.ofReal]
    --> ⊢ (bond (backgroundCharge e s.n) (ρ (atom_a x)) (ρ (atom_b x))) ((wirtinger (ContinuousLinearMap.id ℝ (Point 2)) (p % 2)) ((jet (couple_left (atom_jet x)) (couple_right (atom_jet x))) (M.num.kernel (atom_name x)))) = meaning ρ M (atom_kind x) (atom_a x) (atom_b x) (atom_c x) (atom_name x) (if atom_kind x = 3 then couple (atom_up x + (p + 1) % 2) (atom_down x + p % 2) else jet_insert p (atom_jet x))
    · rcases p.mod_two_eq_zero_or_one with t | t <;>
        simp [meaning, h, t, Nat.add_mod, jet_succ_left, jet_succ_right, atom_up, atom_down]
  --> h : 3 < atom_kind x  ⊢ (long)
  · simp only [h.not_gt, h.ne', ite_false, atom_code _ _ _ fields, meaning, false_or,
      deriveAll_insert _ _ _ _ _ hp.2]
    --> ⊢ (nabla (ρ (p / 2)) p) (deriveAll s ρ (subject M.num.planck (atom_kind x) (M.marks (atom_name x) (ρ (atom_a x)) (ρ (atom_b x)) (ρ (atom_c x)))) (atom_jet x)).1 = (if atom_kind x = 4 ∧ atom_jet x = 0 then 0 else 1) • (derive s ρ (deriveAll s ρ (subject M.num.planck (atom_kind x) (M.marks (atom_name x) (ρ (atom_a x)) (ρ (atom_b x)) (ρ (atom_c x)))) (atom_jet x)) p).1
    rw [deriveAll]
    by_cases atom_jet x = 0 <;> by_cases atom_kind x = 4 <;> simp [derive, subject, *]

/-! ## Formulas -/

variable (ρ) in
/-- The value of an expression. -/
noncomputable def value : ℕ → Quantity (s.n ^ 2) := evalNode (M.atom ρ)

@[simp] theorem value_nought : M.value ρ Nought = 0 := evalNode_nought _

@[simp] theorem value_ratio : M.value ρ (Ratio a b) = (a / b : ℝ) • 1 := by
  simp [value, Ratio, evalNode_leaf]

@[simp] theorem value_unity : M.value ρ Unity = 1 := by simp [Unity]

theorem value_atom (h : kind ≤ 7 ∧ a ≤ 7 ∧ b ≤ 7 ∧ c ≤ 7 ∧ k < 65536) :
    M.value ρ (Atom (Numerics.atom_code kind a b c k l)) = M.meaning ρ kind a b c k l := by
  simp [value, Atom, evalNode_leaf, M.atom_code _ _ h]

@[simp] theorem value_plus : M.value ρ (Plus x y) = M.value ρ x + M.value ρ y := by
  rw [Plus]
  --> ⊢ value ρ M (if x = Nought then y else if y = Nought then x else node_find 5 x y) = value ρ M x + value ρ M y
  split_ifs with h h
  --> h : x = Nought  ⊢ value ρ M y = value ρ M x + value ρ M y
  exacts [by simp [h], by simp [h], evalNode_sum _ _ _ <| by
    --> h✝ : ¬x = Nought;  h : ¬y = Nought  ⊢ atom ρ M 0 = 1
    simp [atom, meaning, atom_kind, atom_jet, Numbers.atom, M.num.get_zero]]

@[simp] theorem value_times : M.value ρ (Times x y) = M.value ρ x * M.value ρ y := by
  rw [Times]
  --> ⊢ value ρ M (if x = Nought ∨ y = Unity then x else if y = Nought ∨ x = Unity then y else node_find 6 x y) = value ρ M x * value ρ M y
  split_ifs with h h
  on_goal 3 => exact evalNode_product ..
  --> h : x = Nought ∨ y = Unity  ⊢ value ρ M x = value ρ M x * value ρ M y
  all_goals rcases h with rfl | rfl <;> simp

@[simp] theorem value_negative : M.value ρ (Negative x) = -M.value ρ x := by
  rw [Negative, value_times]
  --> ⊢ value ρ M (node_find 1 1 1) * value ρ M x = -value ρ M x
  simp [value, evalNode_leaf]

@[simp] theorem value_minus : M.value ρ (Minus x y) = M.value ρ x - M.value ρ y := by
  simp [Minus, sub_eq_add_neg]

@[simp] theorem value_multiple : M.value ρ (Multiple n x) = n * M.value ρ x := by
  simp [Multiple, Nat.cast_smul_eq_nsmul]

@[simp] theorem value_number : M.value ρ (Number n) = M.num.get n • 1 := M.value_atom _ (by omega)

@[simp] theorem value_others_mul (X : Quantity (s.n ^ 2)) :
    M.value ρ (Others n) * X = (s.n ^ 2 - n) • X := by
  simp [Others, value_atom, meaning, Nat.cast_smul_eq_nsmul]

@[simp] theorem value_bond (hk : k < 65536) :
    M.value ρ (Bond k p q) = s.bond (ρ 1) (ρ 2) (jet p q (M.num.kernel k)) := by
  simp [Bond, value_atom, meaning, hk]

@[simp] theorem value_drift (ha : a ≤ 7) :
    M.value ρ (Drift a t) = M.num.planck • velocity s.state.1 (ρ a) t := by
  have := deriveAll_cons s ρ (0, M.num.planck) (2 * a + t % 2) 0 (by omega)
  --> this : deriveAll s ρ (0, M.num.planck) (16 * 0 + (2 * a + t % 2) + 1) = derive s ρ (deriveAll s ρ (0, M.num.planck) 0) (2 * a + t % 2)
  rw [mul_zero, zero_add, deriveAll.eq_1 _ _ _ 0, derive, ← velocity_mod] at this
  --> this : deriveAll s ρ (0, M.num.planck) (2 * a + t % 2 + 1) = ((nabla (ρ ((2 * a + t % 2) / 2)) (2 * a + t % 2)) (if 0 = 0 then (0, M.num.planck) else derive s ρ (deriveAll s ρ (0, M.num.planck) ((0 - 1) / 16)) ((0 - 1) % 16)).1 + (if 0 = 0 then (0, M.num.planck) else derive s ρ (deriveAll s ρ (0, M.num.planck) ((0 - 1) / 16)) ((0 - 1) % 16)).2 • velocity s.state.toEnsemble (ρ ((2 * a + t % 2) / 2)) ((2 * a + t % 2) % 2), 0)
  simp [Drift, value_atom, meaning, subject, this, Nat.mul_add_div]

@[simp] theorem value_constant : M.value ρ (Ranked x 0) = M.num.value x • 1 := by
  rw [← Algebra.algebraMap_eq_smul_one, Numbers.value, ← Algebra.ofId_apply, map_evalNode]
  --> ⊢ value ρ M (Ranked x 0) = evalNode (fun x => (Algebra.ofId ℝ (Quantity (s.n ^ 2))) (M.num.atom (atom_kind x) (atom_name x) (atom_jet x))) (Ranked x 0)
  refine evalNode_inspected _ _ atom_rank fun x h => ?_
  --> h : atom_rank x ≤ 0
  --> ⊢ atom ρ M x = (Algebra.ofId ℝ (Quantity (s.n ^ 2))) (M.num.atom (atom_kind x) (atom_name x) (atom_jet x))
  have : atom_kind x < 2 := by grind [atom_rank]
  rw [atom, meaning, ite_eq_left (by omega), ite_eq_left this, ← Algebra.algebraMap_eq_smul_one]
  --> ⊢ (algebraMap ℝ (Quantity (s.n ^ 2))) … = (Algebra.ofId ℝ (Quantity (s.n ^ 2))) (M.num.atom (atom_kind x) (atom_name x) (atom_jet x))
  rfl

theorem value_planck : M.value ρ (Planck x) = M.num.planck • M.value ρ x := by
  rw [Planck, value_times, value_number, smul_one_mul, Numbers.planck]

theorem reaches_within (n : ℕ) : Reaches n (M.value · (Within x n)) := fun ρ σ eq =>
  evalNode_inspected _ _ atom_reach fun x h => by
    --> ⊢ atom ρ M x = atom σ M x
    simp only [atom_reach, max_le_iff] at h
    --> h : (atom_a x ≤ n ∧ atom_b x ≤ n) ∧ (if atom_kind x < 4 then 0 else max (atom_c x) (jet_reach (atom_jet x))) ≤ n
    simp only [atom, meaning, eq _ h.1.1, eq _ h.1.2]
    refine if_ctx_congr .rfl (fun _ => rfl) fun _ => if_ctx_congr .rfl (fun _ => rfl) fun _ => ?_
    --> x✝¹ : ¬atom_kind x < 3;  x✝ : ¬atom_kind x = 3
    --> ⊢ (deriveAll s ρ (subject M.num.planck (atom_kind x) (M.marks (atom_name x) (σ (atom_a x)) (σ (atom_b x)) (ρ (atom_c x)))) (atom_jet x)).1 = (deriveAll s σ (subject M.num.planck (atom_kind x) (M.marks (atom_name x) (σ (atom_a x)) (σ (atom_b x)) (σ (atom_c x)))) (atom_jet x)).1
    rw [ite_eq_right (by omega), max_le_iff] at h
    --> h : (atom_a x ≤ n ∧ atom_b x ≤ n) ∧ atom_c x ≤ n ∧ jet_reach (atom_jet x) ≤ n
    rw [eq _ h.2.1]
    --> ⊢ (deriveAll s ρ … (atom_jet x)).1 = (deriveAll s σ (subject M.num.planck (atom_kind x) (M.marks (atom_name x) (σ (atom_a x)) (σ (atom_b x)) (σ (atom_c x)))) (atom_jet x)).1
    exact congrArg _ ((reaches_deriveAll ..).mono h.2.2 eq)

variable (hρ : IsLabelling ρ)
include hρ

theorem value_image : M.value ρ (Image x f) = mirror f (M.value (ρ ∘ root_image f) x) := by
  rw [Image]
  --> ⊢ value ρ M (if x = Nought ∨ f = 0 then x else node_find 3 x f) = (mirror f) (value (ρ ∘ root_image f) M x)
  split_ifs with h
  --> h : x = Nought ∨ f = 0  ⊢ value ρ M x = (mirror f) (value (ρ ∘ root_image f) M x)
  · rcases h with rfl | rfl <;> simp [mirror_apply, root_image_of_lt]
  --> h : ¬(x = Nought ∨ f = 0)  ⊢ value ρ M (node_find 3 x f) = (mirror f) (value (ρ ∘ root_image f) M x)
  · rw [value, evalNode_image, M.moved_atom f hρ, value, map_evalNode]

@[simp] theorem value_conjugate : M.value ρ (Conjugate x) = star (M.value ρ x) := by
  simp [Conjugate, value_image, hρ, mirror_apply, root_image_of_lt]

@[simp] theorem value_realPart : M.value ρ (RealPart x) = (M.value ρ x).re.ofReal := by
  ext
  --> x✝ : Config 2 (s.n ^ 2)  ⊢ (value ρ M (RealPart x)) x✝ = (Obs.ofReal (Obs.re (value ρ M x))) x✝
  simp [RealPart, hρ, Complex.re_eq_add_conj]
  --> ⊢ 2⁻¹ * (value ρ M x) x✝ + 2⁻¹ * (starRingEnd ℂ) ((value ρ M x) x✝) = ((value ρ M x) x✝ + (starRingEnd ℂ) ((value ρ M x) x✝)) / 2
  ring

theorem value_move (ha : a < 7) (hb : b ≤ 7) :
    M.value ρ (Image x (root_move (a + 1) b)) = M.value (update ρ (a + 1) (ρ b)) x := by
  simp [value_image, hρ, mirror_apply, root_move_spec ha hb, comp_update]

theorem value_between {x : ℕ} {K : Charge (s.n ^ 2) → Charge (s.n ^ 2) → Quantity (s.n ^ 2)}
    (h : ∀ ρ, M.value ρ x = K (ρ 1) (ρ 2)) (ha : a ≤ 7) (hb : b ≤ 7) :
    M.value ρ (Between x a b) = K (ρ a) (ρ b) := by
  simp [Between, value_image, hρ, mirror_apply, root_move_between a ha b hb, h]

@[simp] theorem value_derivative (ha : a ≤ 7) :
    M.value ρ (Derivative x a t) = nabla (ρ a) t (M.value ρ x) := by
  rw [Derivative]
  --> ⊢ value ρ M (if x = Nought ∨ a = 0 then Nought else node_find 4 x (2 * a + t % 2)) = (nabla (ρ a) t) (value ρ M x)
  split_ifs with h
  --> h : x = Nought ∨ a = 0  ⊢ value ρ M Nought = (nabla (ρ a) t) (value ρ M x)
  · rcases h with rfl | rfl <;> simp [hρ.zero]
  --> h : ¬(x = Nought ∨ a = 0)
  --> ⊢ value ρ M (node_find 4 x (2 * a + t % 2)) = (nabla (ρ a) t) (value ρ M x)
  refine evalNode_deriv _ _ _ ((nabla (ρ a) t).restrictScalars ℝ) fun x => ?_
  --> h : ¬(x✝ = Nought ∨ a = 0)
  --> ⊢ (Derivation.restrictScalars ℝ (nabla (ρ a) t)) (atom ρ M x) = atom_deriv_factor (2 * a + t % 2) x • atom ρ M (atom_deriv (2 * a + t % 2) x)
  rw [← M.nabla_atom _ _ hρ (by omega), nabla, nabla, ← wirtinger_mod _ (_ + _)]
  --> ⊢ (Derivation.restrictScalars ℝ (wirtinger (Option.elim (ρ a) 0 move) t)) (atom ρ M x) = (wirtinger (Option.elim (ρ ((2 * a + t % 2) / 2)) 0 move) ((2 * a + t % 2) % 2)) (atom ρ M x)
  simp [Nat.mul_add_div]

omit hρ in
/-- Long sums are balanced trees. -/
theorem value_tree {F : ℕ → ℕ → ℕ} {G : ℕ → ℕ} (h : ∀ i n, F i n = if n = 0 then Nought else
    if n = 1 then G i else Plus (F i (n / 2)) (F (i + n / 2) (n - n / 2))) (i n : ℕ) :
    M.value ρ (F i n) = ∑ j ∈ range n, M.value ρ (G (i + j)) := by
  induction n using Nat.strong_induction_on generalizing i with | _ n ih =>
  --> ih : ∀ m < n, ∀ (i : ℕ), value ρ M (F i m) = ∑ j ∈ range m, value ρ M (G (i + j))
  rw [h]
  --> ⊢ value ρ M (if n = 0 then Nought else if n = 1 then G i else Plus (F i (n / 2)) (F (i + n / 2) (n - n / 2))) = …
  split_ifs with eq eq
  --> eq : n = 0  ⊢ value ρ M Nought = ∑ j ∈ range n, value ρ M (G (i + j))
  · simp [eq]
  --> eq✝ : ¬n = 0;  eq : n = 1  ⊢ value ρ M (G i) = ∑ j ∈ range n, value ρ M (G (i + j))
  · simp [eq]
  --> eq✝ : ¬n = 0;  eq : ¬n = 1
  --> ⊢ value ρ M (Plus (F i (n / 2)) (F (i + n / 2) (n - n / 2))) = ∑ j ∈ range n, value ρ M (G (i + j))
  rw [value_plus, ih _ (by omega), ih _ (by omega)]
  --> ⊢ ∑ j ∈ range (n / 2), value ρ M (G (i + j)) + ∑ j ∈ range (n - n / 2), value ρ M (G (i + n / 2 + j)) = …
  simp only [add_assoc]
  --> ⊢ … + ∑ x ∈ range (n - n / 2), value ρ M (G (i + (n / 2 + x))) = …
  rw [← sum_range_add (M.value ρ <| G <| i + ·), Nat.add_sub_cancel' (n.div_le_self 2)]

end Model

/-! ## Identities -/

variable {s ρ}

/-- A symmetry does not change the mean. -/
theorem lies_sub_mirror {f : ℕ} (hf : IsShuffle 0 (root_image f))
    (F : (ℕ → Charge (s.n ^ 2)) → Quantity (s.n ^ 2)) :
    Lies (cone s.state.1 0) 0 fun ρ => F ρ - mirror f (F (ρ ∘ root_image f)) := by
  have mem (x : Quantity _) : x - mirror f x ∈ cone s.state.1 0 := by
    simp [mem_cone, HasSort, mirror_apply, apply_ite (meanRe _), meanRe_star]
  simpa using (lies_sub_comp hf F).add (.of_forall fun ρ _ => mem (F (ρ ∘ root_image f)))

namespace NodeFacts

variable (h : NodeFacts) (M : Model s)
include h

theorem value_identity {k : ℕ} (hk : k < identity_count - 1) (hρ : IsLabelling ρ) :
    M.value ρ (identity_node (k + 1)) = 0 := by
  simpa [ledger_move, M.moved_atom _ hρ, mirror_apply, root_image_of_lt, Model.value, evalNode]
    using sum_evalTerm_moved (M.atom ρ) (h.others k hk)

theorem lies_identity : Lies (cone s.state.1 0) 0 (M.value · (identity_node 0)) := by
  have shuffle (t : ℕ) : IsShuffle 0 (root_image (ledger_move 0 t)) := by
    dsimp only [ledger_move]
    --> ⊢ IsShuffle 0 (root_image (if 0 = 0 ∧ ledger_key (ledger_start 0 + t) % 256 < ledger_symmetries then ledger_symmetry (ledger_key (ledger_start 0 + t) % 256) else 0))
    split_ifs with lt
    --> lt : 0 = 0 ∧ ledger_key (ledger_start 0 + t) % 256 < ledger_symmetries
    --> ⊢ IsShuffle 0 (root_image (ledger_symmetry (ledger_key (ledger_start 0 + t) % 256)))
    exacts [isShuffle_root_image (h.symmetry _ lt.2) (by simp), isShuffle_root_image_zero]
  refine (Lies.sum (s := range (node_size (identity_node 0))) fun t _ => lies_sub_mirror (shuffle t)
    fun ρ => evalTerm (M.atom ρ) (identity_node 0) t).congr fun ρ hρ => ?_
  --> ρ : ℕ → Charge (s.n ^ 2);  hρ : IsLabelling ρ
  --> ⊢ Model.value ρ M (identity_node 0) = ∑ a ∈ range (node_size (identity_node 0)), (evalTerm (Model.atom ρ M) (identity_node 0) a - (mirror (ledger_move 0 a)) (evalTerm (Model.atom (ρ ∘ root_image (ledger_move 0 a)) M) (identity_node 0) a))
  simp only [sum_sub_distrib, map_evalTerm, ← M.moved_atom _ hρ, sum_evalTerm_moved _ h.first,
    sub_zero, Model.value, evalNode]

end NodeFacts

end Jellium.Calculus

end Calculus.AtomFacts

section Calculus.MarkFacts

/-! # Marks, squares and waves

A mark describes the surroundings of some roots, by a sum over all the other electrons. Here we
construct the marks that the data ask for, and find the values of the formulas for quadratic forms.
None of this depends on the state of the electrons. -/

open Finset Function Numerics

namespace Jellium.Calculus

open Ground

attribute [local congr] sum_below_congr

section

variable {N : ℕ} (n twin : ℕ) (E : ℕ → ℕ → ℕ → Quantity N) (u v : ℕ → ℕ → Quantity N)

/-- The form `E` between the vectors `u 0` and `v 0`, whose twins are `u 1` and `v 1`. -/
noncomputable def twinForm : Quantity N := (if twin = 0 then 2⁻¹ else 1 : ℝ) •
  ∑ w ∈ range 2, ∑ a ∈ range n, ∑ b ∈ range n,
    u w a * (E a b 0 * star (v w b) + E a b 1 * v (1 - w) b)

theorem re_twinForm (x : Config 2 N) : (twinForm n twin E u v x).re =
    (if twin = 0 then 2⁻¹ else 1) *
      ((form n (E · · · x) ((u 0 · x) + (u 1 · x)) ((v 0 · x) + (v 1 · x)) + form n (E · · · x)
        (Complex.I • ((u 0 · x) - (u 1 · x))) (Complex.I • ((v 0 · x) - (v 1 · x)))) / 2) := by
  simp only [← crossForm_add_crossForm, crossForm, twinForm, sum_range_succ, sum_range_zero,
    zero_add, _root_.sum_apply, add_apply, mul_apply, Obs.star_apply, Obs.real_smul_apply,
    Complex.re_sum, Complex.re_ofReal_mul, Complex.add_re, Nat.sub_zero, Nat.sub_self]

/-- The form need only be positive where its first `r` variables are real. -/
theorem twinForm_nonneg (r : ℕ) (x : Config 2 N) (real : ∀ a < r, u 1 a = star (u 0 a))
    (h : ∀ u : ℕ → ℂ, (∀ a < r, (u a).im = 0) → 0 ≤ form n (E · · · x) u u) :
    0 ≤ (twinForm n twin E u u x).re := by
  rw [re_twinForm]
  --> ⊢ 0 ≤ (if twin = 0 then 2⁻¹ else 1) * ((form n (fun x1 x2 x3 => (E x1 x2 x3) x) ((fun x_1 => (u 0 x_1) x) + fun x_1 => (u 1 x_1) x) ((fun x_1 => (u 0 x_1) x) + fun x_1 => (u 1 x_1) x) + form n (fun x1 x2 x3 => (E x1 x2 x3) x) (Complex.I • ((fun x_1 => (u 0 x_1) x) - fun x_1 => (u 1 x_1) x)) (Complex.I • ((fun x_1 => (u 0 x_1) x) - fun x_1 => (u 1 x_1) x))) / 2)
  refine mul_nonneg (by positivity) (div_nonneg (add_nonneg (h _ ?_) (h _ ?_)) zero_le_two) <;>
    simp +contextual [real]

theorem sum_twinForm_nonneg {ι : Type*} [Fintype ι] {E : ι → ι → ℕ → ℕ → ℕ → Quantity N}
    (u : ι → ℕ → ℕ → Quantity N) (x : Config 2 N)
    (h : ∀ u : ι → ℕ → ℂ, 0 ≤ ∑ i, ∑ j, form n (E i j · · · x) (u i) (u j)) :
    0 ≤ ((∑ i, ∑ j, twinForm n twin (E i j) (u i) (u j)) x).re := by
  simp only [_root_.sum_apply, Complex.re_sum, re_twinForm, ← mul_sum, ← sum_div, sum_add_distrib]
  exact mul_nonneg (by positivity) (div_nonneg (add_nonneg (h _) (h _)) zero_le_two)

end

variable {e : Fin 2 → Point 2} {V : Obs (Point 2) ℝ} {g : ℝ} {s : Sample e V g}
  {ρ : ℕ → Charge (s.n ^ 2)} {sort level m x y : ℕ}

namespace Model

variable (M : Model s)

/-- What a step of the derivation says about the expression `x`. -/
def Holds (sort level x : ℕ) : Prop := Lies (cone s.state.1 sort) level (M.value · x)

theorem holds_nought : M.Holds sort level Nought := .of_forall fun _ _ => by simp

variable {M} in
theorem Holds.ite {c : Prop} [Decidable c] (hx : c → M.Holds sort level x)
    (hy : ¬c → M.Holds sort level y) : M.Holds sort level (if c then x else y) := by
  split_ifs with h
  --> h : c  ⊢ M.Holds sort level x
  exacts [hx h, hy h]

variable {M} in
theorem Holds.guard {c : Prop} [Decidable c] (h : c → M.Holds sort level x) :
    M.Holds sort level (if c then x else Nought) :=
  .ite h fun _ => M.holds_nought

variable {M} in
theorem Holds.within (h : M.Holds sort level x) (hρ : IsLabelling ρ) :
    M.value ρ (Within x level) ∈ cone s.state.1 sort :=
  Lies.mem (Holds.guard fun _ => h) (M.reaches_within x level) hρ

/-- The checker's sums over all charges. -/
theorem value_spread {F G : ℕ → ℕ}
    (h : ∀ n, F n = if n = 0 then Nought else Plus (F (n - 1)) (Share level (n - 1) (G n))) :
    M.value ρ (F (level + 2)) = spread (s.n ^ 2) level fun a => M.value ρ (G (a + 1)) := by
  refine (sum_range_induction _ (M.value ρ <| F ·) (by rw [h, ite_eq_left rfl, value_nought]) _
    fun n _ => ?_).symm
  --> n : ℕ;  x✝ : n < level + 2
  --> ⊢ value ρ M (F (n + 1)) = value ρ M (F n) + (if level < n then s.n ^ 2 - level else 1) • (fun a => value ρ M (G (a + 1))) n
  rw [h, ite_eq_right n.succ_ne_zero, value_plus, Nat.add_sub_cancel, Share]
  --> ⊢ value ρ M (F n) + value ρ M (if level < n then Times (Others level) (G (n + 1)) else G (n + 1)) = …
  split_ifs <;> simp only [value_times, value_others_mul, one_smul]

/-! ## Marks -/

/-- What the mark `m` should be. -/
noncomputable def recipe (m : ℕ) (ρ : ℕ → Charge (s.n ^ 2)) : Quantity (s.n ^ 2) :=
  if mark_kind m = 0 then M.value ρ (Own m) + ∑ i, elsewhere (mark_arity m) (M.value · (Body m)) ρ i
  else if mark_kind m = 1 then (M.value ρ (Own m)).re.ofReal.exp
  else (Ring.inverse (1 + (M.value ρ (Own m)).re)).ofReal

/-- Every mark is what it should be. -/
def IsLawful : Prop := ∀ m i j k, M.marks m i j k = M.recipe m ([none, i, j, k].getD · none)

theorem recipe_congr {M M' : Model s} (num : M.num = M'.num)
    (marks : ∀ k < m, M.marks k = M'.marks k) : M.recipe m ρ = M'.recipe m ρ := by
  have same (ρ x n) : M.value ρ (Within (Ranked x (m + 1)) n) =
      M'.value ρ (Within (Ranked x (m + 1)) n) := by
    rw [Within, apply_ite (M.value ρ), apply_ite (M'.value ρ), value_nought, value_nought]
    --> ⊢ (if ∀ t < node_size (Ranked x (m + 1)), ∀ i < node_width (Ranked x (m + 1)), atom_reach (term_atom (Ranked x (m + 1)) t i) ≤ n then value ρ M (Ranked x (m + 1)) else 0) = if ∀ t < node_size (Ranked x (m + 1)), ∀ i < node_width (Ranked x (m + 1)), atom_reach (term_atom (Ranked x (m + 1)) t i) ≤ n then value ρ M' (Ranked x (m + 1)) else 0
    refine if_congr .rfl (evalNode_inspected _ _ atom_rank fun x h => ?_) rfl
    --> h : atom_rank x ≤ m + 1  ⊢ atom ρ M x = atom ρ M' x
    simp only [atom, meaning, num]
    refine if_ctx_congr .rfl (fun _ => rfl) fun _ => if_ctx_congr .rfl (fun _ => rfl) fun _ => ?_
    --> x✝¹ : ¬atom_kind x < 3;  x✝ : ¬atom_kind x = 3
    --> ⊢ (deriveAll s ρ (subject M'.num.planck (atom_kind x) (M.marks (atom_name x) (ρ (atom_a x)) (ρ (atom_b x)) (ρ (atom_c x)))) (atom_jet x)).1 = (deriveAll s ρ (subject M'.num.planck (atom_kind x) (M'.marks (atom_name x) (ρ (atom_a x)) (ρ (atom_b x)) (ρ (atom_c x)))) (atom_jet x)).1
    by_cases four : atom_kind x = 4
    --> four : atom_kind x = 4
    · simp only [subject, four, ite_true]
    --> four : ¬atom_kind x = 4
    · rw [atom_rank, ite_eq_right (by omega), ite_eq_right (by omega)] at h
      --> h : atom_name x + 2 ≤ m + 1
      rw [marks _ (by omega)]
  simp only [recipe, Own, Body, same]

variable (s) in
/-- The marks exist, since each is defined by earlier ones. -/
theorem exists_isLawful (num : Numbers) : ∃ M : Model s, M.num = num ∧ M.IsLawful := by
  refine ⟨⟨num, Nat.strongRec fun m earlier i j k => recipe (s := s)
    ⟨num, fun l => if h : l < m then earlier l h else 0⟩ m ([none, i, j, k].getD · none)⟩,
    rfl, fun m i j k => ?_⟩
  --> m : ℕ;  i j k : Charge (s.n ^ 2)  ⊢ (long)
  exact (congrFun₃ (Nat.strongRec_eq (motive := fun _ => _ → _ → _ → _) _ m) i j k).trans
    (recipe_congr rfl fun _ h => dite_eq_left h)

variable {M}

theorem IsLawful.value_mark (h : M.IsLawful) (hρ : IsLabelling ρ) (hm : m < 65536)
    (le : mark_arity m ≤ 3) :
    M.value ρ (Mark 6 m) = M.recipe m ρ ∧ M.value ρ (Mark 5 m) = (M.recipe m ρ).re.ofReal := by
  have reach : Reaches (mark_arity m) (M.recipe m) := fun ρ σ eq => by
    --> hρ : IsLabelling ρ✝;  σ : ℕ → Charge (s.n ^ 2);  eq : ∀ a ≤ mark_arity m, ρ a = σ a
    --> ⊢ M.recipe m ρ = M.recipe m σ
    have own := M.reaches_within (Ranked (mark_own m) (m + 1)) _ eq
    --> own : (fun x => value x M (Within (Ranked (mark_own m) (m + 1)) (mark_arity m))) ρ = (fun x => value x M (Within (Ranked (mark_own m) (m + 1)) (mark_arity m))) σ
    simp only at own
    --> own : value ρ M … = value σ M …
    simp only [recipe, Own, Body, own, (M.reaches_within _ _).elsewhere eq]
  have eq := (h m (ρ (if 1 ≤ mark_arity m then 1 else 0)) (ρ (if 2 ≤ mark_arity m then 2 else 0))
    (ρ (if 3 ≤ mark_arity m then 3 else 0))).trans <| reach (σ := ρ) fun a ha => by
      --> a : ℕ;  ha : a ≤ mark_arity m
      --> ⊢ [none, ρ (if 1 ≤ mark_arity m then 1 else 0), ρ (if 2 ≤ mark_arity m then 2 else 0), ρ (if 3 ≤ mark_arity m then 3 else 0)].getD a none = ρ a
      have := ha.trans le
      --> this : a ≤ 3
      interval_cases a <;> simp [ha, hρ.zero]
  --> eq : M.marks m (ρ (if 1 ≤ mark_arity m then 1 else 0)) (ρ (if 2 ≤ mark_arity m then 2 else 0)) (ρ (if 3 ≤ mark_arity m then 3 else 0)) = M.recipe m ρ
  constructor <;> rw [Mark, value_atom _ _ (by split_ifs <;> omega), meaning, eq, deriveAll] <;> rfl

/-- A sum mark is the average of its expansion. -/
theorem lies_expansion (kind : mark_kind m = 0) (le : mark_arity m ≤ level) (hl : level ≤ 5) :
    Lies ⊥ level fun ρ => M.value ρ (Expansion m level) - M.recipe m ρ := by
  refine (lies_spread (B := elsewhere (mark_arity m) (M.value · (Body m))) (by omega)
    ((M.reaches_within _ _).elsewhere.mono le)).congr fun ρ hρ => ?_
  --> ρ : ℕ → Charge (s.n ^ 2);  hρ : IsLabelling ρ
  --> ⊢ … = (spread (s.n ^ 2) level fun a => elsewhere (mark_arity m) (fun x => value x M (Body m)) ρ (ρ a)) - ∑ i, elsewhere (mark_arity m) (fun x => value x M (Body m)) ρ i
  rw [Expansion, value_plus, recipe, ite_eq_left kind, add_sub_add_left_eq_sub, sub_left_inj,
    M.value_spread (Neighbours.eq_1 m level)]
  --> ⊢ (spread (s.n ^ 2) level fun a => value ρ M (if mark_arity m < a + 1 - 1 then Image (Body m) (root_move (mark_arity m + 1) (a + 1 - 1)) else Nought)) = spread (s.n ^ 2) level …
  refine spread_congr fun a ha => ?_
  --> a : ℕ;  ha : a < level + 2
  --> ⊢ value ρ M (if mark_arity m < a + 1 - 1 then Image (Body m) (root_move (mark_arity m + 1) (a + 1 - 1)) else Nought) = elsewhere (mark_arity m) (fun x => value x M (Body m)) ρ (ρ a)
  rw [hρ.elsewhere_apply (by omega), apply_ite (M.value ρ), Nat.add_sub_cancel, value_nought,
    M.value_move _ hρ (by omega) (by omega)]

theorem IsLawful.holds_definition (h : M.IsLawful) {k t : ℕ} (hl : level ≤ 5)
    (given : M.Holds 1 (mark_arity m) (Given k x 1 (mark_arity m))) :
    M.Holds sort level (Definition k level m x t) := by
  refine .ite (fun _ => M.holds_nought) fun fits => ?_
  --> fits : ¬¬(m < 65536 ∧ mark_arity m ≤ min level 3)
  --> ⊢ M.Holds sort level (if mark_kind m = 0 then if x = 0 then Minus (Mark 6 m) (Expansion m level) else Minus (Mark 5 m) (RealPart (Expansion m level)) else if mark_kind m = 1 then Minus (Derivative (Mark 5 m) (x % 8) t) (Times (Mark 5 m) (Derivative (RealPart (Own m)) (x % 8) t)) else if Given k x 1 (mark_arity m) = Own m then Minus (Times (Mark 5 m) (Plus Unity (RealPart (Own m)))) Unity else Nought)
  rw [not_not, le_min_iff] at fits
  --> fits : m < 65536 ∧ mark_arity m ≤ level ∧ mark_arity m ≤ 3
  have mark {ρ} (hρ : IsLabelling ρ) := h.value_mark hρ fits.1 fits.2.2
  --> mark : ∀ {ρ : ℕ → Charge (s.n ^ 2)}, IsLabelling ρ → value ρ M (Mark 6 m) = M.recipe m ρ ∧ value ρ M (Mark 5 m) = Obs.ofReal (Obs.re (M.recipe m ρ))
  refine .ite (fun sum => ?_) fun sum => .ite (fun exp => .of_forall fun ρ hρ => cone_three_le ?_)
    fun exp => .guard fun eq => .of_forall fun ρ hρ => cone_three_le ?_
  --> sum : mark_kind m = 0  ⊢ M.Holds sort level (if x = 0 then … else …)
  · have key := lies_expansion (M := M) sum fits.2.1 hl
    --> key : Lies ⊥ level fun ρ => value ρ M (Expansion m level) - M.recipe m ρ
    refine .ite (fun _ => key.neg.congr fun ρ hρ => ?_) fun _ =>
      (key.map (fun _ => Obs.ofReal.comp Obs.re) (fun _ _ _ => rfl) (by simp)).neg.congr
        fun ρ hρ => ?_
    --> x✝ : x = 0;  ρ : ℕ → Charge (s.n ^ 2);  hρ : IsLabelling ρ
    --> ⊢ value ρ M (Minus (Mark 6 m) (Expansion m level)) = -(value ρ M (Expansion m level) - M.recipe m ρ)
    · rw [value_minus, (mark hρ).1, neg_sub]
    --> x✝ : ¬x = 0;  ρ : ℕ → Charge (s.n ^ 2);  hρ : IsLabelling ρ
    --> ⊢ value ρ M (Minus (Mark 5 m) (RealPart (Expansion m level))) = -(Obs.ofReal.comp Obs.re) (value ρ M (Expansion m level) - M.recipe m ρ)
    · rw [value_minus, (mark hρ).2, M.value_realPart _ hρ, map_sub, neg_sub]
      --> ⊢ Obs.ofReal (Obs.re (M.recipe m ρ)) - Obs.ofReal (Obs.re (value ρ M (Expansion m level))) = (Obs.ofReal.comp Obs.re) (M.recipe m ρ) - (Obs.ofReal.comp Obs.re) (value ρ M (Expansion m level))
      rfl
  --> sum : ¬mark_kind m = 0;  exp : mark_kind m = 1;  ρ : ℕ → Charge (s.n ^ 2);  hρ : IsLabelling ρ
  --> ⊢ value ρ M (Minus (Derivative (Mark 5 m) (x % 8) t) …) ∈ cone s.state.toEnsemble 3
  · have real (f : Obs (Config 2 (s.n ^ 2)) ℝ) : f.ofReal.exp.re.ofReal = f.ofReal.exp :=
      Obs.ext fun _ => Complex.ofReal_exp_ofReal_re _
    simp only [value_minus, value_times, M.value_derivative _ _ hρ (show x % 8 ≤ 7 by omega),
      M.value_realPart _ hρ, (mark hρ).2, recipe, ite_eq_right sum, ite_eq_left exp, real]
    --> ⊢ (nabla (ρ (x % 8)) t) (Obs.ofReal (Obs.re (value ρ M (Own m)))).exp - (Obs.ofReal (Obs.re (value ρ M (Own m)))).exp * (nabla (ρ (x % 8)) t) (Obs.ofReal (Obs.re (value ρ M (Own m)))) ∈ cone s.state.toEnsemble 3
    exact sub_eq_zero.2 (wirtinger_exp ..)
  --> sum : ¬mark_kind m = 0;  exp : ¬mark_kind m = 1;  eq : Given k x 1 (mark_arity m) = Own m
  --> ρ : ℕ → Charge (s.n ^ 2);  hρ : IsLabelling ρ
  --> ⊢ value ρ M (Minus (Times (Mark 5 m) (Plus Unity (RealPart (Own m)))) Unity) ∈ cone s.state.toEnsemble 3
  · have pos := Lies.mem (eq ▸ given : M.Holds 1 _ (Own m)) (M.reaches_within _ _) hρ
    --> pos : value ρ M (Own m) ∈ cone s.state.toEnsemble 1
    have unit := Ring.inverse_mul_cancel _ <| (1 + (M.value ρ (Own m)).re).isUnit one_pos fun x =>
      le_abs.2 (.inl (le_add_of_nonneg_right (pos x)))
    --> unit : Ring.inverse (1 + Obs.re (value ρ M (Own m))) * (1 + Obs.re (value ρ M (Own m))) = 1
    simp only [value_minus, value_times, value_plus, value_unity, M.value_realPart _ hρ,
      (mark hρ).2, recipe, ite_eq_right sum, ite_eq_right exp]
    --> ⊢ Obs.ofReal (Obs.re (Obs.ofReal (Ring.inverse (1 + Obs.re (value ρ M (Own m)))))) * (1 + Obs.ofReal (Obs.re (value ρ M (Own m)))) - 1 ∈ cone s.state.toEnsemble 3
    exact sub_eq_zero.2 (Obs.ext fun x => by simpa using congr(($unit x : ℂ)))

/-! ## Squares and waves -/

variable (M)

theorem value_form (hρ : IsLabelling ρ) (m twin i j u v : ℕ) :
    M.value ρ (Form m twin i j u v) = twinForm (matrix_size m) twin
      (fun a b t => M.value ρ (Between (Entry m a b t) i j))
      (fun w a => M.value ρ (vector_node (u + w * twin) a))
      fun w a => M.value ρ (vector_node (v + w * twin) a) := by
  have term (u v w a b) : M.value ρ (FormTerm m i j u v w a b) = M.value ρ (vector_node u a) *
      (M.value ρ (Between (Entry m a b 0) i j) * star (M.value ρ (vector_node v b)) +
        M.value ρ (Between (Entry m a b 1) i j) * M.value ρ (vector_node w b)) := by
    rw [FormTerm]
    --> ⊢ value ρ M (if vector_node u a = Nought ∨ vector_node v b = Nought ∧ vector_node w b = Nought then Nought else Times (vector_node u a) (Plus (Times (Between (Entry m a b 0) i j) (Conjugate (vector_node v b))) (Times (Between (Entry m a b 1) i j) (vector_node w b)))) = …
    split_ifs with h
    --> h : vector_node u a = Nought ∨ vector_node v b = Nought ∧ vector_node w b = Nought
    --> ⊢ value ρ M Nought = …
    · rcases h with h | h <;> simp only [h, value_nought, star_zero, zero_mul, mul_zero, add_zero]
    --> h : ¬(vector_node u a = Nought ∨ vector_node v b = Nought ∧ vector_node w b = Nought)
    --> ⊢ value ρ M (Times (vector_node u a) …) = …
    · simp only [value_times, value_plus, M.value_conjugate _ hρ]
  simp only [Form, twinForm, ← term, value_plus, apply_ite (M.value ρ), value_nought,
    M.value_tree (FormTerms.eq_1 m i j _ _ _), zero_add, sum_range_succ, sum_range_zero,
    ← sum_range_mul_div_mod (matrix_size m), Nat.sub_self, Nat.sub_zero, zero_mul, one_mul,
    add_zero]
  split_ifs with h
  --> h : twin = 0  ⊢ (long)
  · rw [h, add_zero, add_zero, add_zero, ← two_smul ℝ, inv_smul_smul₀ two_ne_zero]
  --> h : ¬twin = 0  ⊢ (long)
  · rw [one_smul]

theorem between_one_two : Between x 1 2 = x := ite_eq_left (.inr rfl)

/-- The matrix `m` is positive wherever the electrons are. -/
def IsLocal (m : ℕ) : Prop := ∀ ρ, IsLabelling ρ → ∀ x u,
  0 ≤ form (matrix_size m) (fun a b t => M.value ρ (Entry m a b t) x) u u

/-- The matrix `m` is an interaction with a nonnegative energy, whatever the charges carry. -/
def IsWave (m : ℕ) : Prop := ∃ E : _ → _ → ℕ → ℕ → ℕ → Quantity (s.n ^ 2),
  (∀ a < matrix_size m, ∀ b < matrix_size m, ∀ t < 2, ∀ ρ,
    M.value ρ (Entry m a b t) = E (ρ 1) (ρ 2) a b t) ∧
  ∀ x (u : Charge _ → ℕ → ℂ), 0 ≤ ∑ i, ∑ j, form (matrix_size m) (E i j · · · x) (u i) (u j)

variable {M}

theorem IsLocal.holds (h : M.IsLocal m) (twin v : ℕ) : M.Holds 1 level (Square m twin v) :=
  .of_forall fun ρ hρ x => by
    --> ⊢ 0 ≤ ((value ρ M (Square m twin v)) x).re
    simp only [Square, M.value_form hρ, between_one_two]
    --> ⊢ 0 ≤ ((twinForm (matrix_size m) twin (fun a b t => value ρ M (Entry m a b t)) (fun w a => value ρ M (vector_node (v + w * twin) a)) fun w a => value ρ M (vector_node (v + w * twin) a)) x).re
    exact twinForm_nonneg _ _ _ _ 0 x nofun fun u _ => h ρ hρ x u

theorem IsWave.holds (h : M.IsWave m) (hl : level ≤ 5) (twin v : ℕ) :
    M.Holds 1 level (Wave level m twin v) := .guard fun carried => by
  --> ⊢ M.Holds 1 level (WaveEnergy m twin v level (level + 2))
  obtain ⟨E, entry, pos⟩ := h
  --> E : Charge (s.n ^ 2) → Charge (s.n ^ 2) → ℕ → ℕ → ℕ → Quantity (s.n ^ 2)
  --> entry : ∀ a < matrix_size m, ∀ b < matrix_size m, ∀ t < 2, ∀ (ρ : ℕ → Charge (s.n ^ 2)), value ρ M (Entry m a b t) = E (ρ 1) (ρ 2) a b t
  --> pos : ∀ (x : Config 2 (s.n ^ 2)) (u : Charge (s.n ^ 2) → ℕ → ℂ), 0 ≤ ∑ i, ∑ j, form (matrix_size m) (fun x1 x2 x3 => (E i j x1 x2 x3) x) (u i) (u j)
  have extend (w i) : ∃ B : _ → _ → Quantity (s.n ^ 2), Reaches level B ∧
      (w < 2 ∧ i < matrix_size m → ∀ ρ, IsLabelling ρ → ∀ a ≤ level + 2,
        M.value ρ (vector_node (v + w * twin + a) i) = B ρ (ρ a)) := by
    by_cases lt : w < 2 ∧ i < matrix_size m
    swap; /-> lt : ¬(w < 2 ∧ i < matrix_size m) -/ exact ⟨0, fun _ _ _ => rfl, (absurd · lt)⟩
    --> lt : w < 2 ∧ i < matrix_size m
    have h : vectors_carried level (matrix_size m) (v + w * twin) = 1 := by
      obtain rfl | rfl : w = 0 ∨ w = 1 := by omega
      --> ⊢ vectors_carried level (matrix_size m) (v + 0 * twin) = 1
      all_goals simp only [zero_mul, one_mul, add_zero, carried]
    obtain ⟨within, last⟩ := one_ne_zero.ite_eq_left_iff.1 h i lt.2
    --> within : ∀ a < level + 2, Within (vector_node (v + w * twin + a) i) (max level a) = vector_node (v + w * twin + a) i
    --> last : vector_node (v + w * twin + (level + 2)) i = Image (vector_node (v + w * twin + (level + 1)) i) (root_move (level + 1) (level + 2))
    simpa only [lt, true_and, true_imp_iff] using exists_extension
      (F := fun a ρ => M.value ρ (vector_node (v + w * twin + a) i)) hl
      (fun a ha => within a ha ▸ M.reaches_within _ _)
      fun ρ hρ => last ▸ M.value_move _ hρ (by omega) (by omega)
  --> extend : ∀ (w i : ℕ), ∃ B, Reaches level B ∧ (w < 2 ∧ i < matrix_size m → ∀ (ρ : ℕ → Charge (s.n ^ 2)), IsLabelling ρ → ∀ a ≤ level + 2, value ρ M (vector_node (v + w * twin + a) i) = B ρ (ρ a))
  choose B reach vector using extend
  --> B : ℕ → ℕ → (ℕ → Charge (s.n ^ 2)) → Charge (s.n ^ 2) → Quantity (s.n ^ 2)
  --> reach : ∀ (w i : ℕ), Reaches level (B w i)
  --> vector : ∀ (w i : ℕ), w < 2 ∧ i < matrix_size m → ∀ (ρ : ℕ → Charge (s.n ^ 2)), IsLabelling ρ → ∀ a ≤ level + 2, value ρ M (vector_node (v + w * twin + a) i) = B w i ρ (ρ a)
  have sum := lies_spread_spread (C := cone s.state.1 1) (B := fun ρ i j =>
    twinForm (matrix_size m) twin (E i j) (B · · ρ i) (B · · ρ j)) hl fun ρ σ eq => by
      --> ρ σ : ℕ → Charge (s.n ^ 2);  eq : ∀ a ≤ level, ρ a = σ a
      --> ⊢ (fun ρ i j => twinForm (matrix_size m) twin (E i j) (fun x1 x2 => B x1 x2 ρ i) fun x1 x2 => B x1 x2 ρ j) ρ = (fun ρ i j => twinForm (matrix_size m) twin (E i j) (fun x1 x2 => B x1 x2 ρ i) fun x1 x2 => B x1 x2 ρ j) σ
      simp only [reach _ _ eq]
  --> sum : Lies (cone s.state.toEnsemble 1) level fun ρ => (spread (s.n ^ 2) level fun a => spread (s.n ^ 2) (max level a) fun b => twinForm (matrix_size m) twin (E (ρ a) (ρ b)) (fun x1 x2 => B x1 x2 ρ (ρ a)) fun x1 x2 => B x1 x2 ρ (ρ b)) - ∑ i, ∑ j, twinForm (matrix_size m) twin (E i j) (fun x1 x2 => B x1 x2 ρ i) fun x1 x2 => B x1 x2 ρ j
  refine (sum.of_sub fun ρ _ x => sum_twinForm_nonneg _ _ _ x (pos x)).congr fun ρ hρ => ?_
  --> ρ : ℕ → Charge (s.n ^ 2);  hρ : IsLabelling ρ
  --> ⊢ value ρ M … = spread (s.n ^ 2) level fun a => spread (s.n ^ 2) (max level a) fun b => twinForm (matrix_size m) twin (E (ρ a) (ρ b)) (fun x1 x2 => B x1 x2 ρ (ρ a)) fun x1 x2 => B x1 x2 ρ (ρ b)
  refine (M.value_spread (WaveEnergy.eq_1 m twin v level)).trans (spread_congr fun i hi => ?_)
  --> i : ℕ;  hi : i < level + 2
  --> ⊢ value ρ M (WaveField m twin v (i + 1 - 1) (max level (i + 1 - 1)) (max level (i + 1 - 1) + 2)) = spread (s.n ^ 2) (max level i) fun b => twinForm (matrix_size m) twin (E (ρ i) (ρ b)) (fun x1 x2 => B x1 x2 ρ (ρ i)) fun x1 x2 => B x1 x2 ρ (ρ b)
  refine (M.value_spread (WaveField.eq_1 m twin v i _)).trans (spread_congr fun j hj => ?_)
  --> j : ℕ;  hj : j < max level (i + 1 - 1) + 2
  --> ⊢ value ρ M (Form m twin i (j + 1 - 1) (v + i) (v + (j + 1 - 1))) = twinForm (matrix_size m) twin (E (ρ i) (ρ j)) (fun x1 x2 => B x1 x2 ρ (ρ i)) fun x1 x2 => B x1 x2 ρ (ρ j)
  rw [M.value_form hρ, twinForm, twinForm]
  refine congrArg _ (sum_below_congr rfl fun w hw => sum_below_congr rfl fun a ha =>
    sum_below_congr rfl fun b hb => ?_)
  --> w : ℕ;  hw : w < 2;  a : ℕ;  ha : a < matrix_size m;  b : ℕ;  hb : b < matrix_size m
  --> ⊢ value ρ M (vector_node (v + i + w * twin) a) * (value ρ M (Between (Entry m a b 0) i (j + 1 - 1)) * star (value ρ M (vector_node (v + (j + 1 - 1) + w * twin) b)) + value ρ M (Between (Entry m a b 1) i (j + 1 - 1)) * value ρ M (vector_node (v + (j + 1 - 1) + (1 - w) * twin) b)) = B w a ρ (ρ i) * (E (ρ i) (ρ j) a b 0 * star (B w b ρ (ρ j)) + E (ρ i) (ρ j) a b 1 * B (1 - w) b ρ (ρ j))
  have moved (t ht) := M.value_between hρ (K := (E · · a b t)) (entry a ha b hb t ht)
    (a := i) (b := j) (by omega) (by omega)
  --> moved : ∀ t < 2, value ρ M (Between (Entry m a b t) i j) = E (ρ i) (ρ j) a b t
  simp only [Nat.add_sub_cancel, add_right_comm v _ (_ * twin)]
  --> ⊢ value ρ M (vector_node (v + w * twin + i) a) * (value ρ M (Between (Entry m a b 0) i j) * star (value ρ M (vector_node (v + w * twin + j) b)) + value ρ M (Between (Entry m a b 1) i j) * value ρ M (vector_node (v + (1 - w) * twin + j) b)) = …
  rw [moved 0 two_pos, moved 1 one_lt_two, vector w a ⟨hw, ha⟩ ρ hρ i hi.le,
    vector w b ⟨hw, hb⟩ ρ hρ j (by omega), vector _ b ⟨by omega, hb⟩ ρ hρ j (by omega)]

end Model

/-- The lemmas are true, if the numbers have these values. -/
def Numbers.ProvesLemmas (num : Numbers) : Prop := ∀ k < lemma_count,
  ∀ ⦃e V g⦄ ⦃s : Sample e V g⦄ (M : Model s), M.num = num → M.Holds 1 0 (lemma_node k)

end Jellium.Calculus

end Calculus.MarkFacts

section Calculus.RuleFacts

/-! # The derivation is sound

Whatever values its numbers have, every step of a derivation is true of every sample, provided that
its matrices are positive. The last step says that the energy exceeds the bound, up to terms that
are confined to the edge of the sample. -/

open Finset Function MeasureTheory Numerics Real

namespace Jellium.Calculus

open Ground Model

attribute [local congr] sum_below_congr

/-- The assertions about the derivation. -/
structure RuleFacts : Prop where
  nodes : NodeFacts
  kernels : kernel_from 0 0 = 1 ∧ kernel_length 0 = 1 ∧ kernel_start 0 = 0 ∧ kernel_from 1 1 = 1
  steps : ∀ k < step_count, step_level k ≤ 5 ∧ step_node k = Conclusion k
  soft : gas_soft step_count = 1
  result : identity_node 0 =
    Minus Excess (Plus (Given step_count (gas_step 2) 0 0) (Rim 0 rim_count))

theorem kernel_from_eq_one {k low : ℕ} : kernel_from k low = 1 ↔
    k < 65536 ∧ kernel_seed k = 2 ∧ kernel_low k = low ∧ 0 < kernel_length k :=
  one_ne_zero.ite_eq_left_iff

variable {e : Fin 2 → Point 2} {V : Obs (Point 2) ℝ} {g : ℝ} {s : Sample e V g} {num : Numbers}
  {ρ : ℕ → Charge (s.n ^ 2)} {M : Model s} {sort level k m x y : ℕ}

variable (num e V g) in
/-- The numbers are those of a gas with the cell `e` and the interaction `V`, whose coupling is `g`
in units with `ħ = 1`. -/
structure Numbers.Describe : Prop where
  volume_pos : 0 < cellVolume e
  density : num.get 1 = 2 * π / cellVolume e
  interaction : V = potential (kernel_length 1) (num.weights 1)
  coupling : num.get (gas_number 0) = num.planck ^ 2 * g
  coupling_pos : 0 < g
  planck_pos : 0 < num.planck
  spare_pos : 0 < num.get 2

theorem Numbers.Describe.even (gas : num.Describe e V g) (r : Point 2) : V (-r) = V r :=
  gas.interaction ▸ potential_neg r

theorem Numbers.kernel_eq {low : ℕ} (h : kernel_from k low = 1) :
    num.kernel k = radial 2 low (kernel_length k) (num.weights k) := by
  simp only [kernel, kernel_from_eq_one.1 h]

/-- Two electrons can be at any distance. -/
theorem Model.Holds.nonneg (h : M.Holds 1 2 x) (hρ : IsLabelling ρ) {f : Point 2 → ℝ}
    (eq : ∀ σ i j y, σ 1 = some i → σ 2 = some j → (M.value σ x y).re = f (y i - y j))
    (r : Point 2) : 0 ≤ f r := by
  obtain ⟨i, hi⟩ := hρ.exists_some 1
  --> i : Fin (s.n ^ 2);  hi : ρ 1 = some i
  obtain ⟨j, hj⟩ := hρ.exists_some 2
  --> j : Fin (s.n ^ 2);  hj : ρ 2 = some j
  have ne : j ≠ i := by simpa [hi, hj] using hρ.eq_iff (a := 2) (b := 1)
  have pos := h ρ hρ (Pi.single i r)
  --> pos : 0 ≤ ((∑ σ ∈ fibre 2 ρ, (fun x_1 => value x_1 M x) σ) (Pi.single i r)).re
  rw [_root_.sum_apply, Complex.re_sum, sum_congr rfl fun σ mem => eq σ i j _
    (hi ▸ (mem_fibre.1 mem).2 1 one_le_two) (hj ▸ (mem_fibre.1 mem).2 2 le_rfl), sum_const,
    nsmul_nonneg_iff (card_ne_zero_of_mem (mem_fibre.2 ⟨hρ, fun _ _ => rfl⟩))] at pos
  --> pos : 0 ≤ f (Pi.single i r i - Pi.single i r j)
  simpa [ne] using pos

theorem Model.value_score (hρ : IsLabelling ρ) {a : ℕ} (ha : a ≤ 7) (t : ℕ) :
    M.value ρ (Score x a t) = M.num.planck • score s.state.1 (ρ a) t (M.value ρ x) := by
  rw [Score, value_plus, value_planck, value_times, value_multiple, M.value_drift _ ha,
    M.value_derivative _ _ hρ ha, score, Nat.cast_ofNat, mul_smul_comm, smul_mul_assoc, smul_add]

theorem Numbers.Describe.value_coupled (gas : M.num.Describe e V g) :
    M.value ρ (Coupled x) = (M.num.planck ^ 2 * g) • M.value ρ x := by
  rw [Coupled, value_times, value_number, gas.coupling, smul_one_mul]

theorem isShuffle_root_permutation (f level : ℕ) :
    IsShuffle level (root_image (root_permutation f level)) := by
  rw [root_permutation]
  --> ⊢ IsShuffle level (root_image (if (∀ a < 8, ∀ b < a, root_image f a ≠ root_image f b) ∧ ∀ a < level + 1, root_image f a ≤ level then f else 0))
  split_ifs with h
  --> h : (∀ a < 8, ∀ b < a, root_image f a ≠ root_image f b) ∧ ∀ a < level + 1, root_image f a ≤ level
  --> ⊢ IsShuffle level (root_image f)
  exacts [isShuffle_root_image h.1 h.2, isShuffle_root_image_zero]

/-- All the matrices are positive, each in the sense of its kind, and so are the lemmas. -/
structure Model.IsPositive (M : Model s) : Prop where
  matrices :
    ∀ m < matrix_count, (matrix_kind m < 2 → M.IsLocal m) ∧ (matrix_kind m = 2 → M.IsWave m)
  lemmas : M.num.ProvesLemmas

namespace RuleFacts

variable (h : RuleFacts)
include h

/-! ## The laws of the gas -/

theorem kernel_zero : num.kernel 0 = height.ofReal := by
  ext r
  --> r : Point 2  ⊢ (num.kernel 0) r = (Obs.ofReal height) r
  simp [Numbers.kernel_eq h.kernels.1, radial, Numbers.weights, h.kernels, num.get_zero,
    mode_two_apply]

theorem kernel_one (gas : num.Describe e V g) : num.kernel 1 = V.ofReal - height.ofReal := by
  ext r
  --> r : Point 2  ⊢ (num.kernel 1) r = (Obs.ofReal V - Obs.ofReal height) r
  simp [Numbers.kernel_eq h.kernels.2.2.2, gas.interaction, potential]

variable (gas : M.num.Describe e V g)
include gas

theorem value_interaction (p : ℕ) (ρ : ℕ → Charge (s.n ^ 2)) :
    M.value ρ (Interaction p) = s.bond (ρ 1) (ρ 2) (jet p 0 V.ofReal) := by
  rw [Interaction, value_plus, M.value_bond _ _ (by omega), M.value_bond _ _ (by omega), ← map_add,
    ← map_add, h.kernel_zero, h.kernel_one gas, add_sub_cancel]

theorem isSoft_of_given (hρ : IsLabelling ρ) (given : ∀ t, M.Holds 1 2 (Given k t 1 2))
    (soft : gas_soft k = 1) : IsSoft V := by
  obtain ⟨low, high⟩ := one_ne_zero.ite_eq_left_iff.1 soft
  --> low : Given k (gas_step 0) 1 2 = Bond 1 0 0;  high : Given k (gas_step 1) 1 2 = Softness
  refine isSoft_of_nonneg (fun r => sub_nonneg.1 ?_) fun r => sub_nonneg.1 ?_ <;> revert r
  --> ⊢ ∀ (r : Point 2), 0 ≤ V r - height r
  · refine (low ▸ given _).nonneg hρ fun σ i j y hi hj => ?_
    --> σ : ℕ → Charge (s.n ^ 2);  i j : Fin (s.n ^ 2);  y : Config 2 (s.n ^ 2);  hi : σ 1 = some i
    --> hj : σ 2 = some j  ⊢ ((value σ M (Bond 1 0 0)) y).re = V (y i - y j) - height (y i - y j)
    simp [hi, hj, h.kernel_one gas]
  --> ⊢ ∀ (r : Point 2), 0 ≤ height r * height r - (1 - height r * height r) * (V r * V r)
  · refine (high ▸ given _).nonneg hρ fun σ i j y hi hj => ?_
    --> σ : ℕ → Charge (s.n ^ 2);  i j : Fin (s.n ^ 2);  y : Config 2 (s.n ^ 2);  hi : σ 1 = some i
    --> hj : σ 2 = some j
    --> ⊢ ((value σ M Softness) y).re = height (y i - y j) * height (y i - y j) - (1 - height (y i - y j) * height (y i - y j)) * (V (y i - y j) * V (y i - y j))
    simp [Softness, Height, hi, hj, h.kernel_zero, h.value_interaction gas]

theorem holds_riccati (pos : 0 < level) (hl : level ≤ 5) :
    M.Holds 2 level (Riccati level (level + 2)) := by
  have sum := lies_spread (C := cone s.state.1 2) (n := level) (B := fun ρ => riccatiTerm s (ρ 1))
    (by omega) fun ρ σ eq => congrArg _ (eq 1 pos)
  --> sum : Lies (cone s.state.toEnsemble 2) level fun ρ => (spread (s.n ^ 2) level fun a => riccatiTerm s (ρ 1) (ρ a)) - ∑ i, riccatiTerm s (ρ 1) i
  have first : jet 1 0 V.ofReal = ladder 0 V.ofReal := jet_succ_left 0 0 _
  refine ((sum.of_sub fun ρ hρ => ?_).smul (sq_nonneg M.num.planck)).congr fun ρ hρ =>
    (M.value_spread (Riccati.eq_1 level)).trans (spread_eq_smul fun a lt => ?_)
  --> ρ : ℕ → Charge (s.n ^ 2);  hρ : IsLabelling ρ
  --> ⊢ ∑ i, riccatiTerm s (ρ 1) i ∈ cone s.state.toEnsemble 2
  · obtain ⟨i, hi⟩ := hρ.exists_some 1
    --> i : Fin (s.n ^ 2);  hi : ρ 1 = some i
    refine hi ▸ sum_riccatiTerm s gas.even ?_ i
    --> ⊢ ((ladder 0) (Obs.ofReal V)) 0 = 0
    rw [← first, ← eq_sub_iff_add_eq.1 (h.kernel_one gas), ← h.kernel_zero (num := M.num)]
    --> ⊢ ((jet 1 0) (M.num.kernel 1 + M.num.kernel 0)) 0 = 0
    simp [Numbers.kernel, jet_radial_zero]
  --> ρ : ℕ → Charge (s.n ^ 2);  hρ : IsLabelling ρ;  a : ℕ;  lt : a < level + 2
  --> ⊢ value ρ M (Minus (Plus (Score (Derivative (Drift 1 0) (a + 1 - 1) 0) (a + 1 - 1) 1) (Score (Derivative (Drift 1 0) (a + 1 - 1) 1) (a + 1 - 1) 0)) (Multiple 4 (Coupled (if a + 1 - 1 = 0 then Negative (Between (Interaction 1) 1 (a + 1 - 1)) else Between (Interaction 1) 1 (a + 1 - 1))))) = M.num.planck ^ 2 • riccatiTerm s (ρ 1) (ρ a)
  have ha : a ≤ 7 := by omega
  simp only [Nat.add_sub_cancel, value_minus, value_plus, value_score hρ ha, value_multiple,
    M.value_derivative _ _ hρ ha, value_drift, gas.value_coupled, apply_ite (M.value ρ),
    value_negative, M.value_between hρ (K := (s.bond · · _)) (h.value_interaction gas 1), ha, first,
    Nat.one_le_ofNat, riccatiTerm, hρ.eq_none, ha.not_gt, or_false, Nat.cast_ofNat, score_smul,
    Derivation.map_smul_of_tower, mul_smul_comm]
  module

theorem exists_kick {l : ℕ} (hρ : IsLabelling ρ) (given : ∀ t, M.Holds 1 2 (Given l t 1 2))
    (soft : gas_soft l = 1) (kick : gas_kick l k x y = 1) : ∃ (χ : Obs (Point 2) ℝ) (I : ℝ),
      IsKickGain V χ I ∧ (∀ ρ, M.value ρ (KickGain k) = s.bond (ρ 1) (ρ 2) χ.ofReal) ∧
        ∀ ρ, M.value ρ (KickCost k) = (I / cellVolume e) • 1 := by
  obtain ⟨first, second, start, length, density, gain⟩ := one_ne_zero.ite_eq_left_iff.1 kick
  --> first : kernel_from k 1 = 1;  second : kernel_from (k + 1) 2 = 1
  --> start : kernel_start (k + 1) = kernel_start k;  length : kernel_length (k + 1) = kernel_length k
  --> density : Given l x 1 2 = KickDensity k;  gain : Given l y 1 2 = KickGain k
  obtain ⟨name, -, -, pos⟩ := kernel_from_eq_one.1 first
  --> name : k < 65536;  pos : 0 < kernel_length k
  have eq (ρ) : M.value ρ (KickGain k) =
      s.bond (ρ 1) (ρ 2) (V - potential (kernel_length k) (M.num.weights k)).ofReal := by
    rw [KickGain, value_minus, M.value_bond _ _ name, M.value_bond _ _ (by omega), ← map_sub,
      h.kernel_one gas, Numbers.kernel_eq first]
    --> ⊢ (s.bond (ρ 1) (ρ 2)) ((jet 0 0) (Obs.ofReal V - Obs.ofReal height) - (jet 0 0) (radial 2 1 (kernel_length k) (M.num.weights k))) = …
    exact congrArg _ (Obs.ext fun r => by simp [potential, sub_sub])
  refine ⟨_, _, isKickGain_potential ((h.isSoft_of_given gas hρ given soft).isSoftening
    gas.volume_pos) pos ?_ fun r => sub_nonneg.1 ?_, eq, fun ρ => ?_⟩
  --> ⊢ ∀ (r : Point 2), 0 ≤ height r ^ 3 + ((radial 2 2 (kernel_length k) (M.num.weights k)) r).re
  · refine (density ▸ given _).nonneg hρ fun σ i j y hi hj => ?_
    --> kick : gas_kick l k x y✝ = 1;  gain : Given l y✝ 1 2 = KickGain k;  σ : ℕ → Charge (s.n ^ 2)
    --> i j : Fin (s.n ^ 2);  y : Config 2 (s.n ^ 2);  hi : σ 1 = some i;  hj : σ 2 = some j
    --> ⊢ ((value σ M (KickDensity k)) y).re = height (y i - y j) ^ 3 + (… (y i - y j)).re
    have same : M.num.weights (k + 1) = M.num.weights k := by ext; rw [Numbers.weights, start]; /-> ⊢ M.num.get (kernel_start k + x✝) = M.num.weights k x✝ -/ rfl
    simp [KickDensity, Height, hi, hj, h.kernel_zero, (kernel_from_eq_one.1 second).1, same, length,
      Numbers.kernel_eq second, pow_three]
  --> r : Point 2  ⊢ 0 ≤ V r - (potential (kernel_length k) (M.num.weights k)) r
  · revert r
    --> ⊢ ∀ (r : Point 2), 0 ≤ V r - (potential (kernel_length k) (M.num.weights k)) r
    exact (gain ▸ given _).nonneg hρ fun σ i j y hi hj => by simp [eq, hi, hj]
  --> hρ : IsLabelling ρ✝  ⊢ value ρ M (KickCost k) = (2 * π * (1 - M.num.weights k 0) / cellVolume e) • 1
  · simp only [KickCost, value_times, value_minus, value_unity, value_number, smul_one_mul,
      gas.density, Numbers.weights, add_zero]
    --> ⊢ (2 * π / cellVolume e) • (1 - M.num.get (kernel_start k) • 1) = (2 * π * (1 - M.num.get (kernel_start k)) / cellVolume e) • 1
    module

theorem holds_transfer {l v : ℕ} (positive : M.IsPositive) (hl : level ≤ 5)
    (given : ∀ t, M.Holds 1 2 (Given l t 1 2)) (soft : gas_soft l = 1)
    (kick : gas_kick l k x y = 1) : M.Holds 0 level (Transfer level m v k) := by
  refine .guard fun ⟨pos, hm, kind, rows⟩ σ hσ => ?_
  --> x✝ : 0 < level ∧ m < matrix_count ∧ matrix_kind m < 2 ∧ ∀ i < matrix_size m, (∀ j < matrix_size m, Ranked (Entry m i j 0) 0 = Entry m i j 0 ∧ Entry m i j 1 = Nought) ∧ Within (vector_node v i) level = vector_node v i ∧ ∀ a < level + 2, ∀ t < 2, vector_node (v + 1 + 2 * a + t) i = Derivative (vector_node v i) a t
  --> σ : ℕ → Charge (s.n ^ 2);  hσ : IsLabelling σ;  pos : 0 < level;  hm : m < matrix_count
  --> kind : matrix_kind m < 2
  --> rows : ∀ i < matrix_size m, (∀ j < matrix_size m, Ranked (Entry m i j 0) 0 = Entry m i j 0 ∧ Entry m i j 1 = Nought) ∧ Within (vector_node v i) level = vector_node v i ∧ ∀ a < level + 2, ∀ t < 2, vector_node (v + 1 + 2 * a + t) i = Derivative (vector_node v i) a t
  --> ⊢ ∑ σ ∈ fibre level σ, (fun x => value x M (TransferTerms m v k level (level + 2))) σ ∈ cone s.state.toEnsemble 0
  obtain ⟨χ, I, kick, gain, cost⟩ := h.exists_kick gas hσ given soft kick
  --> χ : Obs (Point 2) ℝ;  I : ℝ;  kick : IsKickGain (⇑V) (⇑χ) I
  --> gain : ∀ (ρ : ℕ → Charge (s.n ^ 2)), value ρ M (KickGain k) = (s.bond (ρ 1) (ρ 2)) (Obs.ofReal χ)
  --> cost : ∀ (ρ : ℕ → Charge (s.n ^ 2)), value ρ M (KickCost k) = (I / cellVolume e) • 1
  choose entries within derivs using rows
  --> entries : ∀ i < matrix_size m, ∀ j < matrix_size m, Ranked (Entry m i j 0) 0 = Entry m i j 0 ∧ Entry m i j 1 = Nought
  --> within : ∀ i < matrix_size m, Within (vector_node v i) level = vector_node v i
  --> derivs : ∀ i < matrix_size m, ∀ a < level + 2, ∀ t < 2, vector_node (v + 1 + 2 * a + t) i = Derivative (vector_node v i) a t
  let A (a b) := M.num.value (Entry m a b 0)
  have entry {ρ a b} (ha : a < matrix_size m) (hb : b < matrix_size m) :
      M.value ρ (Entry m a b 0) = A a b • 1 ∧ M.value ρ (Entry m a b 1) = 0 := by
    rw [← (entries a ha b hb).1, (entries a ha b hb).2, value_constant, value_nought]
    --> ⊢ M.num.value (Entry m a b 0) • 1 = A a b • 1 ∧ 0 = 0
    exact ⟨rfl, rfl⟩
  have hA : psd (matrix_size m) A := fun u => by
    simpa +contextual [form, entry, mul_assoc] using (positive.matrices m hm).1 kind σ hσ 0 (u ·)
  have form {ρ v} (hρ : IsLabelling ρ) {T : ℕ → Quantity _}
      (eq : ∀ a < matrix_size m, M.value ρ (vector_node v a) = T a) :
      M.value ρ (Square m 0 v) = square (matrix_size m) A T := by
    simp +contextual only [Square, M.value_form hρ, twinForm, between_one_two, entry, eq, mul_zero,
      zero_mul, add_zero, smul_one_mul, mul_smul_comm, ite_true, sum_const, card_range, square]
    --> ⊢ 2⁻¹ • 2 • ∑ i ∈ range (matrix_size m), ∑ i_1 ∈ range (matrix_size m), A i i_1 • (T i * star (T i_1)) = ∑ i ∈ range (matrix_size m), ∑ i_1 ∈ range (matrix_size m), A i i_1 • (T i * star (T i_1))
    module
  let T (ρ a) := M.value ρ (Within (vector_node v a) level)
  have sum := lies_spread (C := cone s.state.1 0) (n := level) (B := fun ρ j =>
    square (matrix_size m) A (nabla j 0 <| T ρ ·) + square (matrix_size m) A (nabla j 1 <| T ρ ·) +
      kickCost χ I s (ρ 1) j * square (matrix_size m) A (T ρ)) (by omega) fun ρ σ eq => by
    --> hσ : IsLabelling σ✝;  ρ : ℕ → Charge (s.n ^ 2);  eq : ∀ a ≤ level, ρ a = σ a
    --> ⊢ (fun ρ j => ((square (matrix_size m) A fun x => (nabla j 0) (T ρ x)) + square (matrix_size m) A fun x => (nabla j 1) (T ρ x)) + kickCost χ I s (ρ 1) j * square (matrix_size m) A (T ρ)) ρ = (fun ρ j => ((square (matrix_size m) A fun x => (nabla j 0) (T ρ x)) + square (matrix_size m) A fun x => (nabla j 1) (T ρ x)) + kickCost χ I s (ρ 1) j * square (matrix_size m) A (T ρ)) σ
    simp only [eq 1 pos, show T ρ = T σ from funext fun _ => M.reaches_within _ _ eq]
  refine ((sum.of_sub fun ρ hρ => ?_).smul (sq_nonneg M.num.planck)).congr (fun ρ hρ =>
    (M.value_spread (TransferTerms.eq_1 m v k level)).trans (spread_eq_smul fun a lt => ?_)) σ hσ
  --> ρ : ℕ → Charge (s.n ^ 2);  hρ : IsLabelling ρ
  --> ⊢ ∑ i, (((square (matrix_size m) A fun x => (nabla i 0) (T ρ x)) + square (matrix_size m) A fun x => (nabla i 1) (T ρ x)) + kickCost χ I s (ρ 1) i * square (matrix_size m) A (T ρ)) ∈ cone s.state.toEnsemble 0
  · obtain ⟨i, hi⟩ := hρ.exists_some 1
    --> i : Fin (s.n ^ 2);  hi : ρ 1 = some i
    exact hi ▸ sum_transfer s gas.coupling_pos.le gas.even kick hA _ i
  --> ρ : ℕ → Charge (s.n ^ 2);  hρ : IsLabelling ρ;  a : ℕ;  lt : a < level + 2  ⊢ (long)
  have ha : a ≤ 7 := by omega
  have own (i hi) : M.value ρ (vector_node v i) = T ρ i := congrArg _ (within i hi).symm
  have deriv (t ht) := form (v := v + 1 + 2 * a + t) (T := (nabla (ρ a) t <| T ρ ·)) hρ
    fun i hi => by rw [derivs i hi a lt t ht, M.value_derivative _ _ hρ ha, own i hi]
  --> deriv : ∀ t < 2, value ρ M (Square m 0 (v + 1 + 2 * a + t)) = square (matrix_size m) A fun x => (nabla (ρ a) t) (T ρ x)
  --> ⊢ (long)
  simp only [← deriv 0 two_pos, ← deriv 1 one_lt_two, form hρ own, Nat.add_sub_cancel, value_plus,
    value_times, value_multiple, gas.value_coupled, apply_ite (M.value ρ), value_negative, cost,
    value_nought, M.value_between hρ (K := (s.bond · · _)) gain, ha, Nat.one_le_ofNat, kickCost,
    hρ.eq_none, hρ.eq_iff, ha.not_gt, or_false, Nat.cast_ofNat, add_zero, value_planck,
    mul_smul_comm, smul_mul_assoc]
  module

/-! ## The steps -/

/-- **Each rule is sound.** -/
theorem holds_conclusion (lawful : M.IsLawful) (positive : M.IsPositive) (hl : step_level k ≤ 5)
    (given : ∀ t sort level, M.Holds sort level (Given k t sort level)) :
    M.Holds (step_sort k) (step_level k) (Conclusion k) := by
  dsimp only [Conclusion]
  generalize step_sort k = sort, step_level k = level, step_arg k 0 = x, step_arg k 1 = y,
    step_arg k 2 = z at hl ⊢
  --> sort level x y z : ℕ;  hl : level ≤ 5  ⊢ (long)
  have premise : Lies _ _ _ := given x sort level
  -- sums, identities and multiples
  --> premise : Lies (cone s.state.toEnsemble sort) level fun x_1 => value x_1 M (Given k x sort level)
  --> ⊢ (long)
  refine .ite (fun _ => (premise.add (given y _ _)).congr fun _ _ => M.value_plus ..) fun _ => ?_
  --> x✝ : ¬step_rule k = 0  ⊢ (long)
  refine .ite (fun ⟨_, lt, eq⟩ => premise.congr fun ρ hρ => ?_) fun _ => ?_
  --> x✝ : step_rule k = 1 ∧ z < identity_count - 1 ∧ identity_node (z + 1) = Minus y (Given k x sort level)
  --> left✝ : step_rule k = 1;  lt : z < identity_count - 1
  --> eq : identity_node (z + 1) = Minus y (Given k x sort level);  ρ : ℕ → Charge (s.n ^ 2)
  --> hρ : IsLabelling ρ  ⊢ value ρ M y = value ρ M (Given k x sort level)
  · rw [← sub_eq_zero, ← value_minus, ← eq, h.nodes.value_identity M lt hρ]
  --> x✝ : ¬(step_rule k = 1 ∧ z < identity_count - 1 ∧ identity_node (z + 1) = Minus y (Given k x sort level))
  --> ⊢ (long)
  refine .ite (fun _ => (premise.nsmul (s.n ^ 2 - y % 8)).congr fun _ _ => ?_) fun _ => ?_
  --> x✝² : step_rule k = 2;  x✝¹ : ℕ → Charge (s.n ^ 2);  x✝ : IsLabelling x✝¹
  --> ⊢ value x✝¹ M (Times (Others (y % 8)) (Given k x sort level)) = (s.n ^ 2 - y % 8) • value x✝¹ M (Given k x sort level)
  · rw [value_times, value_others_mul]
  -- moves, and a rise in level
  --> x✝ : ¬step_rule k = 2  ⊢ (long)
  refine .ite (fun _ => ((premise.comp (isShuffle_root_permutation y level)).map
    (fun _ => (mirror (root_permutation y level)).toAddMonoidHom) (fun _ _ _ => rfl)
    fun _ _ _ mem => ?_).congr fun _ hρ => M.value_image _ _ hρ) fun _ => ?_
  --> x✝³ : step_rule k = 3;  x✝² : ℕ → Charge (s.n ^ 2);  x✝¹ : IsLabelling x✝²;  x✝ : Quantity (s.n ^ 2)
  --> mem : x✝ ∈ cone s.state.toEnsemble sort
  --> ⊢ (mirror (root_permutation y level)).toAddMonoidHom x✝ ∈ cone s.state.toEnsemble sort
  · exact (mirror_apply ..).symm.subst (ite_mem.2 ⟨fun _ => mem, fun _ => star_mem_cone mem⟩)
  --> x✝ : ¬step_rule k = 3  ⊢ (long)
  refine .ite (fun _ => .of_forall fun _ => (given x sort y).within) fun _ => ?_
  -- products and derivatives
  --> x✝ : ¬step_rule k = 4  ⊢ (long)
  refine .ite (fun ⟨_, le⟩ => (premise.map (fun ρ => .mulLeft (M.value ρ (Within y level)))
    (fun _ _ eq => congrArg _ (M.reaches_within _ _ eq))
    fun _ _ _ mem => mul_mem_cone mem le _).congr fun _ _ => M.value_times ..) fun _ => ?_
  --> x✝ : ¬(step_rule k = 5 ∧ 2 ≤ sort)  ⊢ (long)
  refine .ite (fun ⟨_, le, hy⟩ => (premise.map (fun ρ => (nabla (ρ y) z).toAddMonoidHom)
    (fun _ _ eq => by simp only [eq y hy]) fun _ _ _ mem => nabla_mem_cone _ _ mem le).congr
      fun _ hρ => M.value_derivative _ _ hρ (by omega)) fun _ => ?_
  --> x✝ : ¬(step_rule k = 6 ∧ 2 ≤ sort ∧ y ≤ level)  ⊢ (long)
  refine .ite (fun ⟨_, one⟩ => ?_) fun _ => ?_
  --> x✝ : step_rule k = 7 ∧ sort = 1;  left✝ : step_rule k = 7;  one : sort = 1
  --> ⊢ M.Holds sort level (Times (RealPart (Within (Given k y 1 level) level)) (Given k x 1 level))
  · subst one
    --> premise : Lies (cone s.state.toEnsemble 1) level fun x_1 => value x_1 M (Given k x 1 level)
    --> x✝³ : ¬(step_rule k = 1 ∧ z < identity_count - 1 ∧ identity_node (z + 1) = Minus y (Given k x 1 level))
    --> x✝² : ¬(step_rule k = 5 ∧ 2 ≤ 1);  x✝¹ : ¬(step_rule k = 6 ∧ 2 ≤ 1 ∧ y ≤ level)
    --> x✝ : step_rule k = 7 ∧ 1 = 1
    --> ⊢ M.Holds 1 level (Times (RealPart (Within (Given k y 1 level) level)) (Given k x 1 level))
    refine (premise.map (fun ρ => .mulLeft (M.value ρ (Within (Given k y 1 level) level)).re.ofReal)
      (fun _ _ eq => by simp only [M.reaches_within _ _ eq]) fun _ hρ _ mem x => ?_).congr
        fun _ hρ => (M.value_times ..).trans (congrArg (· * _) (M.value_realPart _ hρ))
    --> premise : Lies (cone s.state.toEnsemble 1) level fun x => value x M (Given k x✝¹⁰ 1 level)
    --> x✝⁵ : ¬(step_rule k = 1 ∧ z < identity_count - 1 ∧ identity_node (z + 1) = Minus y (Given k x✝¹⁰ 1 level))
    --> x✝¹ : ℕ → Charge (s.n ^ 2);  hρ : IsLabelling x✝¹;  x✝ : Quantity (s.n ^ 2)
    --> mem : x✝ ∈ cone s.state.toEnsemble 1;  x : Config 2 (s.n ^ 2)
    --> ⊢ 0 ≤ (((AddMonoidHom.mulLeft (Obs.ofReal (Obs.re (value x✝¹ M (Within (Given k y 1 level) level))))) x✝) x).re
    exact (mul_nonneg ((given y 1 level).within hρ x) (mem x)).trans_eq
      (Complex.re_ofReal_mul ..).symm
  -- marks, squares and waves
  --> x✝ : ¬(step_rule k = 7 ∧ sort = 1)  ⊢ (long)
  refine .ite (fun _ => lawful.holds_definition hl (given y 1 _)) fun _ => ?_
  --> x✝ : ¬step_rule k = 8  ⊢ (long)
  refine .ite (fun ⟨_, one, lt, kind⟩ => one ▸ ((positive.1 x lt).1 kind).holds y z) fun _ => ?_
  --> x✝ : ¬(step_rule k = 9 ∧ sort = 1 ∧ x < matrix_count ∧ matrix_kind x < 2)  ⊢ (long)
  refine .ite (fun ⟨_, one, lt, kind⟩ => one ▸ ((positive.1 x lt).2 kind).holds hl y z) fun _ => ?_
  -- symmetry, the three laws, and lemmas
  --> x✝ : ¬(step_rule k = 10 ∧ sort = 1 ∧ x < matrix_count ∧ matrix_kind x = 2)  ⊢ (long)
  refine .ite (fun ⟨_, zero, top⟩ => ?_) fun _ => ?_
  --> x✝ : step_rule k = 11 ∧ sort = 0 ∧ level = 0;  left✝ : step_rule k = 11;  zero : sort = 0
  --> top : level = 0  ⊢ M.Holds sort level (Minus x (Image x (root_permutation y 0)))
  · rw [zero, top]
    --> ⊢ M.Holds 0 0 (Minus x (Image x (root_permutation y 0)))
    refine (lies_sub_mirror (isShuffle_root_permutation y 0) (M.value · x)).congr fun _ hρ => ?_
    --> x✝ : ℕ → Charge (s.n ^ 2);  hρ : IsLabelling x✝
    --> ⊢ value x✝ M … = value x✝ M x - (mirror (root_permutation y 0)) (value (x✝ ∘ root_image (root_permutation y 0)) M x)
    rw [value_minus, M.value_image _ _ hρ]
  --> x✝ : ¬(step_rule k = 11 ∧ sort = 0 ∧ level = 0)
  --> ⊢ M.Holds sort level (if step_rule k = 12 ∧ sort = 0 then Score x (y % 8) z else if step_rule k = 13 ∧ sort = 2 ∧ 0 < level then Riccati level (level + 2) else if step_rule k = 14 ∧ sort = 0 ∧ gas_soft k = 1 ∧ gas_kick k z (step_arg k 3) (step_arg k 4) = 1 then Transfer level x y z else if step_rule k = 15 ∧ sort = 1 ∧ level = 0 ∧ x < lemma_count then lemma_node x else Nought)
  refine .ite (fun ⟨_, zero⟩ => .of_forall fun ρ hρ => ?_) fun _ => ?_
  --> x✝ : step_rule k = 12 ∧ sort = 0;  left✝ : step_rule k = 12;  zero : sort = 0
  --> ρ : ℕ → Charge (s.n ^ 2);  hρ : IsLabelling ρ
  --> ⊢ value ρ M (Score x (y % 8) z) ∈ cone s.state.toEnsemble sort
  · rw [zero, value_score hρ (by omega), ← score_smul]
    --> ⊢ score s.state.toEnsemble (ρ (y % 8)) z (M.num.planck • value ρ M x) ∈ cone s.state.toEnsemble 0
    exact (meanRe_score ..).ge
  --> x✝ : ¬(step_rule k = 12 ∧ sort = 0)
  --> ⊢ M.Holds sort level (if … then Riccati level (level + 2) else …)
  refine .ite (fun ⟨_, two, pos⟩ => two ▸ h.holds_riccati gas pos hl) fun _ => ?_
  --> x✝ : ¬(step_rule k = 13 ∧ sort = 2 ∧ 0 < level)
  --> ⊢ M.Holds sort level (if … then Transfer level x y z else …)
  refine .ite (fun ⟨_, zero, soft, kick⟩ => ?_) fun _ => .guard fun ⟨_, one, top, lt⟩ => ?_
  --> x✝ : step_rule k = 14 ∧ sort = 0 ∧ gas_soft k = 1 ∧ gas_kick k z (step_arg k 3) (step_arg k 4) = 1
  --> left✝ : step_rule k = 14;  zero : sort = 0;  soft : gas_soft k = 1
  --> kick : gas_kick k z (step_arg k 3) (step_arg k 4) = 1  ⊢ M.Holds sort level (Transfer level x y z)
  · rw [zero]
    --> ⊢ M.Holds 0 level (Transfer level x y z)
    exact h.holds_transfer gas positive hl (given · 1 2) soft kick
  --> x✝¹ : ¬(step_rule k = 14 ∧ sort = 0 ∧ gas_soft k = 1 ∧ gas_kick k z (step_arg k 3) (step_arg k 4) = 1)
  --> x✝ : step_rule k = 15 ∧ sort = 1 ∧ level = 0 ∧ x < lemma_count;  left✝ : step_rule k = 15
  --> one : sort = 1;  top : level = 0;  lt : x < lemma_count  ⊢ M.Holds sort level (lemma_node x)
  · rw [one, top]
    --> ⊢ M.Holds 1 0 (lemma_node x)
    exact positive.lemmas x lt M rfl

theorem holds_given (lawful : M.IsLawful) (positive : M.IsPositive) (le : k ≤ step_count)
    (t sort level : ℕ) : M.Holds sort level (Given k t sort level) := by
  induction k using Nat.strong_induction_on generalizing t sort level with | _ k ih =>
  --> ih : ∀ m < k, m ≤ step_count → ∀ (t sort level : ℕ), M.Holds sort level (Given m t sort level)
  refine .guard fun ⟨lt, lower, weaker⟩ => ?_
  --> x✝ : t < k ∧ level ≤ step_level t ∧ (step_sort t = sort ∨ step_sort t = 3 ∨ sort = 0);  lt : t < k
  --> lower : level ≤ step_level t;  weaker : step_sort t = sort ∨ step_sort t = 3 ∨ sort = 0
  --> ⊢ M.Holds sort level (step_node t)
  obtain ⟨hl, eq⟩ := h.steps t (lt.trans_le le)
  --> hl : step_level t ≤ 5;  eq : step_node t = Conclusion t
  refine eq ▸ Lies.mono (h.holds_conclusion gas lawful positive hl (ih t lt (by omega))) ?_ lower
  --> ⊢ cone s.state.toEnsemble (step_sort t) ≤ cone s.state.toEnsemble sort
  rcases weaker with eq | eq | eq <;> rw [eq]
  --> eq : step_sort t = 3  ⊢ cone s.state.toEnsemble 3 ≤ cone s.state.toEnsemble sort
  exacts [cone_three_le, cone_le_zero]

theorem value_excess (hρ : IsLabelling ρ) {c : ℝ}
    (bound : M.num.get (gas_number 2) = M.num.planck ^ 2 * c) :
    M.value ρ Excess = M.num.planck ^ 2 • excess s (M.num.get (gas_number 1)) c ρ := by
  simp only [Excess, value_plus, value_times, value_minus, value_others_mul, value_number,
    value_multiple, value_drift, gas.value_coupled, h.value_interaction gas, Nat.one_le_ofNat,
    M.value_between hρ (K := (s.bond · · _)) (h.value_interaction gas 0), zero_le, hρ.zero,
    jet_zero, one_mul, Nat.sub_zero, ← nsmul_eq_mul, excess, bound, smul_mul_smul]
  module

end RuleFacts

/-! ## The edge of the sample, and the result -/

theorem Numbers.Describe.bulkNonneg_rim (gas : num.Describe e V g) (conf : IsConfining e V)
    {M : ∀ s : Sample e V g, Model s} (same : ∀ s, (M s).num = num) (n : ℕ) :
    BulkNonneg fun s ρ => (M s).value ρ (Rim 0 n) := by
  suffices term : ∀ k p q x w y z, BulkNonneg fun s ρ => (M s).value ρ (RimTerm k p q x w y z) by
    --> term : ∀ (k p q x w y z : ℕ), BulkNonneg fun s ρ => Model.value ρ (M s) (RimTerm k p q x w y z)
    simp only [value_tree _ Rim.eq_1]
    --> ⊢ BulkNonneg fun s ρ => ∑ j ∈ range n, Model.value ρ (M s) (RimTerm (rim_arg (0 + j) 0) (rim_arg (0 + j) 1) (rim_arg (0 + j) 2) (rim_arg (0 + j) 3) (rim_arg (0 + j) 4) (rim_arg (0 + j) 5) (rim_arg (0 + j) 6))
    induction n with
    --> ⊢ BulkNonneg fun s ρ => ∑ j ∈ range 0, …
    | zero => exact .zero
    --> ih : BulkNonneg fun s ρ => ∑ j ∈ range n, Model.value ρ (M s) (RimTerm (rim_arg (0 + j) 0) (rim_arg (0 + j) 1) (rim_arg (0 + j) 2) (rim_arg (0 + j) 3) (rim_arg (0 + j) 4) (rim_arg (0 + j) 5) (rim_arg (0 + j) 6))
    --> ⊢ BulkNonneg fun s ρ => ∑ j ∈ range (n + 1), …
    | succ n ih => exact (ih.add (term _ _ _ _ _ _ _)).congr fun _ _ _ => sum_range_succ ..
  intro k p q x w y z
  --> k p q x w y z : ℕ
  rw [RimTerm]
  split_ifs with fits
  swap; /-> fits : ¬(kernel_from k (kernel_low k) = 1 ∧ 2 ≤ 2 * kernel_low k + p + q)  ⊢ BulkNonneg fun s ρ => Model.value ρ (M s) Nought -/ exact BulkNonneg.zero.congr fun _ _ _ => value_nought _
  --> fits : kernel_from k (kernel_low k) = 1 ∧ 2 ≤ 2 * kernel_low k + p + q
  --> ⊢ BulkNonneg fun s ρ => Model.value ρ (M s) (Plus (Times (Others 0) (Plus (Times (Number 2) (Plus (Times x (Conjugate x)) (Times (Times w w) (Conjugate (Times w w))))) (Times (Ranked y 0) (Times (Times x w) (Minus (Between (Bond k p q) 1 0) (Ambient k p q)))))) (Times (Ranked z 0) (Minus (Between (Bond k p q) 0 0) (Times (Others 0) (Ambient k p q)))))
  obtain ⟨name, -, -, pos⟩ := kernel_from_eq_one.1 fits.1
  --> name : k < 65536;  pos : 0 < kernel_length k
  obtain ⟨int, mass⟩ := num.kernel_eq fits.1 ▸ integral_jet_radial p q (num.weights k) fits.2 pos
  --> int : Integrable (⇑((jet p q) (num.kernel k))) volume
  --> mass : ∫ (r : Point 2), ((jet p q) (num.kernel k)) r = ↑(if p + q = 0 ∧ kernel_low k = 1 then 2 * π * num.weights k 0 else 0)
  refine ((bulkNonneg_ambient conf gas.coupling_pos int mass gas.spare_pos (num.value y)
    (fun s ρ => (M s).value ρ x) fun s ρ => (M s).value ρ w).add
    (bulkNonneg_background gas.volume_pos int mass (num.value z))).congr fun s ρ hρ => ?_
  --> s : Sample e V g;  ρ : ℕ → Charge (s.n ^ 2);  hρ : IsLabelling ρ  ⊢ (long)
  have ambient : (M s).value ρ (Ambient k p q) = ((if p + q = 0 ∧ kernel_low k = 1
      then 2 * π * num.weights k 0 else 0) / cellVolume e) • 1 := by
    rw [Ambient]
    --> ⊢ Model.value ρ (M s) (if p + q = 0 ∧ kernel_low k = 1 then Times (Number 1) (Number (kernel_start k)) else Nought) = …
    split_ifs
    --> h✝ : p + q = 0 ∧ kernel_low k = 1
    --> ⊢ Model.value ρ (M s) (Times (Number 1) (Number (kernel_start k))) = (2 * π * num.weights k 0 / cellVolume e) • 1
    · simp only [value_times, value_number, same, gas.density, smul_one_mul, weights, add_zero]
      --> ⊢ (2 * π / cellVolume e) • num.get (kernel_start k) • 1 = (2 * π * num.get (kernel_start k) / cellVolume e) • 1
      module
    --> h✝ : ¬(p + q = 0 ∧ kernel_low k = 1)  ⊢ Model.value ρ (M s) Nought = (0 / cellVolume e) • 1
    · rw [value_nought, zero_div, zero_smul]
  simp only [value_plus, value_times, value_minus, value_others_mul, value_constant, value_number,
    value_conjugate _ _ hρ, ambient, same, smul_one_mul, Nat.sub_zero, Nat.one_le_ofNat, zero_le,
    hρ.zero, (M s).value_between hρ (K := (s.bond · · _)) fun _ => (M s).value_bond p q name]

/-- **A derivation with positive matrices bounds the energy.** -/
theorem RuleFacts.certified (h : RuleFacts) (gas : num.Describe e V g)
    (positive : ∀ (s : Sample e V g) (M : Model s), M.num = num → M.IsPositive) : IsSoft V ∧
    Certified e V g (num.get (gas_number 1)) (num.get (gas_number 2) / num.planck ^ 2) := by
  choose M same lawful using fun s : Sample e V g => exists_isLawful s num
  --> M : (s : Sample e V g) → Model s;  same : ∀ (s : Sample e V g), (M s).num = num
  --> lawful : ∀ (s : Sample e V g), (M s).IsLawful
  have each (s) : (M s).num.Describe e V g := (same s).symm ▸ gas
  have given (s) := h.holds_given (each s) (lawful s) (positive s _ (same s)) le_rfl
  --> given : ∀ (s : Sample e V g) (t sort level : ℕ), (M s).Holds sort level (Given step_count t sort level)
  obtain ⟨ρ, hρ⟩ := exists_isLabelling (N := 3 ^ 2) (by norm_num)
  --> ρ : ℕ → Charge (3 ^ 2);  hρ : IsLabelling ρ
  have soft := h.isSoft_of_given (each ⟨3, Classical.ofNonempty⟩) hρ (given _ · 1 2) h.soft
  --> soft : IsSoft V
  have rim := gas.bulkNonneg_rim (soft.isSoftening gas.volume_pos).confining same rim_count
  --> rim : BulkNonneg fun s ρ => value ρ (M s) (Rim 0 rim_count)
  have pos := pow_pos gas.planck_pos 2
  --> pos : 0 < num.planck ^ 2
  refine ⟨soft, BulkNonneg.certified (.of_smul (rim.mono fun s => ?_) pos) gas.even⟩
  --> s : Sample e V g
  --> ⊢ Lies (cone s.state.toEnsemble 0) 0 fun ρ => num.planck ^ 2 • excess s (num.get (gas_number 1)) … ρ - value ρ (M s) (Rim 0 rim_count)
  refine ((h.nodes.lies_identity (M s)).add (given s (gas_step 2) 0 0)).congr fun ρ hρ => ?_
  --> hρ✝ : IsLabelling ρ✝;  ρ : ℕ → Charge (s.n ^ 2)
  --> ⊢ … = value ρ (M s) (identity_node 0) + value ρ (M s) (Given step_count (gas_step 2) 0 0)
  rw [h.result, value_minus, value_plus,
    h.value_excess (each s) hρ (mul_div_cancel₀ _ (pow_pos (each s).planck_pos 2).ne').symm, same]
  --> ⊢ … = num.planck ^ 2 • excess s (num.get (gas_number 1)) (num.get (gas_number 2) / num.planck ^ 2) ρ - (… + value ρ (M s) (Rim 0 rim_count)) + value ρ (M s) (Given step_count (gas_step 2) 0 0)
  abel

end Jellium.Calculus

end Calculus.RuleFacts

section Calculus.ProfileFacts

/-! # The checker's tables of kernels

A stage gives values to the numbers of a derivation. The checker expands each derivative of a kernel
as a trigonometric polynomial, and multiplies such expansions. Nothing is approximated. It keeps
some coefficients on shelves, and we show that it finds them again. -/

open Finset Numerics Polynomial Real

namespace Jellium.Calculus

open Crystal (heading)
open Ground

/-- The assertions about profiles. -/
structure ProfileFacts : Prop where
  fits : ∀ p < profile_count, p = 0 ∨ if profile_leaf p = 1 then
    shape_fits (profile_right p) (profile_left p) = 1 else profile_left p < p ∧ profile_right p < p
  shelves : ∀ p < profile_count, ∀ k < 2, ∀ s < shelf_stages k p, ∀ j < shelf_width k p,
    shelf_search k (shelf_place k s p j) 0 profile_count = p

/-- The numbers at the time `t` of a leg of the sweep. -/
noncomputable def along (leg : ℕ) (t : ℝ) : Numbers :=
  ⟨number_at leg t, by rw [number_at, ite_eq_left rfl]⟩

/-- The numbers at a stage. -/
noncomputable def stage (s : ℕ) : Numbers :=
  letI leg := (s - 1) / sweep_stages
  along leg ((s - sweep_stages * leg : ℕ) / sweep_stages)

theorem number_at_of_fixed {i : ℕ} (h : number_degree i = 0) (leg : ℕ) (t : ℝ) :
    number_at leg t i = number_at 0 0 i := by
  simp [number_at, h]

theorem number_degree_le {k i : ℕ} (hi : i < kernel_length k) :
    number_degree (kernel_start k + i) ≤ kernel_degree k :=
  Nat.sub_le_iff_le_add'.1 (single_le_sum_of_canonicallyOrdered
    (f := fun i => number_degree (kernel_start k + i) - _) (mem_range.2 hi))

theorem mode_jet_eq (seed m n k : ℕ) : mode_jet seed m n k = jetCoeff seed m n k := …  -- left out, as it's much like another proof

theorem krawtchouk_eq (a b j : ℕ) : krawtchouk a b j = (halves a b).coeff j := by
  induction a generalizing j with rw [krawtchouk]
  --> ⊢ (if 0 = 0 then ↑(b.choose j) / 2 ^ b else ((if j = 0 then 0 else krawtchouk (0 - 1) b (j - 1)) - krawtchouk (0 - 1) b j) / 2) = (halves 0 b).coeff j
  | zero => simp [halves, mul_pow, ← C_pow, -map_pow, coeff_X_add_one_pow, div_eq_inv_mul]
  | succ a ih =>
    --> ih : ∀ (j : ℕ), krawtchouk a b j = (halves a b).coeff j
    --> ⊢ (if a + 1 = 0 then ↑(b.choose j) / 2 ^ b else ((if j = 0 then 0 else krawtchouk (a + 1 - 1) b (j - 1)) - krawtchouk (a + 1 - 1) b j) / 2) = (halves (a + 1) b).coeff j
    rw [show halves (a + 1) b = C 2⁻¹ * (X * halves a b - halves a b) by unfold halves; /-> ⊢ (C 2⁻¹ * (X - 1)) ^ (a + 1) * (C 2⁻¹ * (X + 1)) ^ b = C 2⁻¹ * (X * ((C 2⁻¹ * (X - 1)) ^ a * (C 2⁻¹ * (X + 1)) ^ b) - (C 2⁻¹ * (X - 1)) ^ a * (C 2⁻¹ * (X + 1)) ^ b) -/ ring]
    --> ⊢ … = (C 2⁻¹ * (X * halves a b - halves a b)).coeff j
    cases j <;> simp [ih, div_eq_inv_mul]

theorem node_value_eq (s x : ℕ) : node_value s (Ranked x 0) = (stage s).value x := by
  simp only [node_value, atom_value, mode_jet_eq]
  rfl

/-- The product of kernels with the index `p`. -/
noncomputable def Numbers.profile (num : Numbers) (p : ℕ) : Kernel :=
  if p = 0 then 1 else if profile_leaf p = 1 ∨ p ≤ profile_left p ∨ p ≤ profile_right p then
    jet (shape_up (profile_right p)) (shape_down (profile_right p)) (num.kernel (profile_left p))
  else num.profile (profile_left p) * num.profile (profile_right p)
termination_by p

/-- The checker's expansion of that product. -/
noncomputable def storedProfile (s p : ℕ) : Profile :=
  ⟨profile_grade p 0 - profile_grade p 1, profile_grade p 2, profile_grade p 3, factor_coeff s p⟩

variable {p j : ℕ}

theorem expands_leaf (s : ℕ) {h k : ℕ} (fits : shape_fits h k = 1) :
    ∃ P, Expands (jet (shape_up h) (shape_down h) ((stage s).kernel k)) (shape_up h - shape_down h)
      (shape_order h) (shape_degree h (kernel_low k + kernel_length k - 1)) P ∧
        ∀ j, leaf_coeff s k h j = P.coeff j := by
  obtain ⟨-, seed, modes, parity, order⟩ := one_ne_zero.ite_eq_left_iff.1 fits
  --> seed : kernel_seed k = shape_seed h;  modes : kernel_low k + kernel_length k ≤ shape_modes h
  --> parity : shape_order h % 2 = shape_seed h % 2
  --> order : shape_order h ≤ shape_seed h + 2 * (shape_up h + shape_down h) + 4 * ((kernel_low k + 1) / 2)
  simp only [Numbers.kernel, radial, map_sum, map_smul, seed]
  --> ⊢ ∃ P, Expands (∑ x ∈ range (kernel_length k), ↑((stage s).weights k x) • (jet (shape_up h) (shape_down h)) (mode (shape_seed h) (kernel_low k + x))) (↑(shape_up h) - ↑(shape_down h)) (shape_order h) … P ∧ …
  refine ⟨_, .sum (P := fun i => modeSeries (shape_seed h) (shape_up h) (shape_down h)
    (kernel_low k + i) (shape_degree h (kernel_low k + i)) * X ^ (kernel_length k - 1 - i)) _
    fun i hi => ?_, fun j => ?_⟩
  --> i : ℕ;  hi : i < kernel_length k
  --> ⊢ Expands ((jet (shape_up h) (shape_down h)) (mode (shape_seed h) (kernel_low k + i))) (↑(shape_up h) - ↑(shape_down h)) (shape_order h) … (modeSeries (shape_seed h) (shape_up h) (shape_down h) (kernel_low k + i) (shape_degree h (kernel_low k + i)) * X ^ (kernel_length k - 1 - i))
  · convert (expands_mode (o := shape_order h) ?_ ?_).pad _ using 1 <;>
      (try unfold shape_degree) <;> omega
  --> j : ℕ
  --> ⊢ leaf_coeff s k h j = (∑ i ∈ range (kernel_length k), (stage s).weights k i • (modeSeries (shape_seed h) (shape_up h) (shape_down h) (kernel_low k + i) (shape_degree h (kernel_low k + i)) * X ^ (kernel_length k - 1 - i))).coeff j
  rw [finsetSum_coeff]
  --> ⊢ leaf_coeff s k h j = ∑ b ∈ range (kernel_length k), ((stage s).weights k b • (modeSeries (shape_seed h) (shape_up h) (shape_down h) (kernel_low k + b) (shape_degree h (kernel_low k + b)) * X ^ (kernel_length k - 1 - b))).coeff j
  refine sum_below_congr rfl fun i hi => ?_
  --> i : ℕ;  hi : i < kernel_length k
  --> ⊢ (if kernel_length k - 1 - i ≤ j then stage_number s (kernel_start k + i) * shape_coeff h (kernel_low k + i) (j - (kernel_length k - 1 - i)) else 0) = ((stage s).weights k i • (modeSeries (shape_seed h) (shape_up h) (shape_down h) (kernel_low k + i) (shape_degree h (kernel_low k + i)) * X ^ (kernel_length k - 1 - i))).coeff j
  simp only [coeff_smul, coeff_mul_X_pow', shape_coeff, modeSeries, finsetSum_coeff, mode_jet_eq,
    krawtchouk_eq, ite_eq_right (show ¬shape_modes h ≤ kernel_low k + i by omega), smul_ite_zero]
  rfl

/-- A profile that does not move is the same as at the first stage. -/
theorem profile_coeff_stage (s : ℕ) :
    profile_coeff (profile_stage s p) p j = profile_coeff s p j := by
  rw [profile_stage, apply_ite (profile_coeff · p j), ite_eq_right_iff]
  --> ⊢ profile_grade p 4 = 0 → profile_coeff 0 p j = profile_coeff s p j
  induction p using Nat.strong_induction_on generalizing j with | _ p ih =>
  --> ih : ∀ m < p, ∀ {j : ℕ}, profile_grade m 4 = 0 → profile_coeff 0 m j = profile_coeff s m j
  simp only [profile_grade.eq_1 p, profile_coeff.eq_1 _ p, Nat.reduceEqDiff, ite_false]
  split_ifs <;> intro fixed
  --> h✝ : p = 0;  fixed : 0 = 0  ⊢ 1 = 1
  · rfl
  --> h✝¹ : ¬p = 0;  h✝ : profile_leaf p = 1 ∨ p ≤ profile_left p ∨ p ≤ profile_right p
  --> fixed : kernel_degree (profile_left p) = 0
  --> ⊢ leaf_coeff 0 (profile_left p) (profile_right p) j = leaf_coeff s (profile_left p) (profile_right p) j
  · refine sum_below_congr rfl fun i hi => ?_
    --> i : ℕ;  hi : i < kernel_length (profile_left p)  ⊢ (long)
    simp only [stage_number, number_after,
      number_at_of_fixed (Nat.le_zero.1 (fixed ▸ number_degree_le hi)) _ (_ / _)]
  --> h✝¹ : ¬p = 0;  h✝ : ¬(profile_leaf p = 1 ∨ p ≤ profile_left p ∨ p ≤ profile_right p)
  --> fixed : profile_grade (profile_left p) 4 + profile_grade (profile_right p) 4 = 0
  --> ⊢ (∑ k ∈ range (profile_grade (profile_left p) 3 + 1), if k ≤ j ∧ j - k ≤ profile_grade (profile_right p) 3 then profile_coeff 0 (profile_left p) k * profile_coeff 0 (profile_right p) (j - k) else 0) = ∑ k ∈ range (profile_grade (profile_left p) 3 + 1), if k ≤ j ∧ j - k ≤ profile_grade (profile_right p) 3 then profile_coeff s (profile_left p) k * profile_coeff s (profile_right p) (j - k) else 0
  · simp (disch := omega) only [ih]

theorem mul_add_div_mod {n : ℕ} (lt : j < n) (i : ℕ) : (i * n + j) / n = i ∧ (i * n + j) % n = j :=
  (Nat.div_mod_unique lt.pos).2 ⟨by ring, lt⟩

namespace ProfileFacts

variable (h : ProfileFacts) (hp : p < profile_count)
include h hp

theorem leaf (ne : p ≠ 0) (leaf : profile_leaf p = 1 ∨ p ≤ profile_left p ∨ p ≤ profile_right p) :
    profile_leaf p = 1 ∧ shape_fits (profile_right p) (profile_left p) = 1 := by
  have := h.fits p hp
  --> this : p = 0 ∨ if profile_leaf p = 1 then shape_fits (profile_right p) (profile_left p) = 1 else profile_left p < p ∧ profile_right p < p
  split_ifs at this <;> omega

/-- Between two electrons, a product of bonds is the bond of the product. -/
theorem value_profileNode {e : Fin 2 → Point 2} {V : Obs (Point 2) ℝ} {g : ℝ} {s : Sample e V g}
    {ρ : ℕ → Charge (s.n ^ 2)} (M : Model s) (hρ : IsLabelling ρ ∨ p ≠ 0 ∧ profile_leaf p = 1) :
    M.value ρ (ProfileNode p) = s.bond (ρ 1) (ρ 2) (M.num.profile p) := by
  have hom (hρ : IsLabelling ρ) : ∃ i j, ∀ K, s.bond (ρ 1) (ρ 2) K = between i j K :=
    (hρ.exists_some 1).imp fun i hi => (hρ.exists_some 2).imp fun j hj K => by
      --> hρ : IsLabelling ρ;  i : Fin (s.n ^ 2);  hi : ρ 1 = some i;  j : Fin (s.n ^ 2);  hj : ρ 2 = some j
      --> K : Kernel  ⊢ (s.bond (ρ 1) (ρ 2)) K = (between i j) K
      rw [hi, hj, bond_some_some]
  fun_induction M.num.profile p with rw [ProfileNode]
  | case1 =>
    --> hp : 0 < profile_count;  hρ : IsLabelling ρ ∨ 0 ≠ 0 ∧ profile_leaf 0 = 1
    --> ⊢ Model.value ρ M (if 0 = 0 then Unity else if profile_leaf 0 = 1 ∨ 0 ≤ profile_left 0 ∨ 0 ≤ profile_right 0 then Bond (profile_left 0) (shape_up (profile_right 0)) (shape_down (profile_right 0)) else Times (ProfileNode (profile_left 0)) (ProfileNode (profile_right 0))) = (s.bond (ρ 1) (ρ 2)) 1
    obtain ⟨i, j, eq⟩ := hom (by tauto)
    --> i j : Fin (s.n ^ 2);  eq : ∀ (K : Kernel), (s.bond (ρ 1) (ρ 2)) K = (between i j) K
    rw [ite_eq_left rfl, M.value_unity, eq, map_one]
  | case2 p ne leaf =>
    --> ne : ¬p = 0;  leaf : profile_leaf p = 1 ∨ p ≤ profile_left p ∨ p ≤ profile_right p
    --> ⊢ Model.value ρ M (if p = 0 then Unity else if profile_leaf p = 1 ∨ p ≤ profile_left p ∨ p ≤ profile_right p then Bond (profile_left p) (shape_up (profile_right p)) (shape_down (profile_right p)) else Times (ProfileNode (profile_left p)) (ProfileNode (profile_right p))) = (s.bond (ρ 1) (ρ 2)) ((jet (shape_up (profile_right p)) (shape_down (profile_right p))) (M.num.kernel (profile_left p)))
    rw [ite_eq_right ne, ite_eq_left leaf,
      M.value_bond _ _ (one_ne_zero.ite_eq_left_iff.1 (h.leaf hp ne leaf).2).1]
  | case3 p ne leaf left right =>
    --> ne : ¬p = 0;  leaf : ¬(profile_leaf p = 1 ∨ p ≤ profile_left p ∨ p ≤ profile_right p)
    --> left : profile_left p < profile_count → IsLabelling ρ ∨ profile_left p ≠ 0 ∧ profile_leaf (profile_left p) = 1 → Model.value ρ M (ProfileNode (profile_left p)) = (s.bond (ρ 1) (ρ 2)) (M.num.profile (profile_left p))
    --> right : profile_right p < profile_count → IsLabelling ρ ∨ profile_right p ≠ 0 ∧ profile_leaf (profile_right p) = 1 → Model.value ρ M (ProfileNode (profile_right p)) = (s.bond (ρ 1) (ρ 2)) (M.num.profile (profile_right p))
    --> ⊢ Model.value ρ M (if p = 0 then Unity else if profile_leaf p = 1 ∨ p ≤ profile_left p ∨ p ≤ profile_right p then Bond (profile_left p) (shape_up (profile_right p)) (shape_down (profile_right p)) else Times (ProfileNode (profile_left p)) (ProfileNode (profile_right p))) = (s.bond (ρ 1) (ρ 2)) (M.num.profile (profile_left p) * M.num.profile (profile_right p))
    replace hρ := hρ.resolve_right (by omega)
    --> hρ : IsLabelling ρ
    obtain ⟨i, j, eq⟩ := hom hρ
    --> i j : Fin (s.n ^ 2);  eq : ∀ (K : Kernel), (s.bond (ρ 1) (ρ 2)) K = (between i j) K
    rw [ite_eq_right ne, ite_eq_right leaf, M.value_times, left (by omega) (.inl hρ),
      right (by omega) (.inl hρ), eq, eq, eq, map_mul]

theorem expands (s : ℕ) : ∃ P, Expands ((stage s).profile p) (profile_grade p 0 - profile_grade p 1)
    (profile_grade p 2) (profile_grade p 3) P ∧
      ∀ j ≤ profile_grade p 3, profile_coeff s p j = P.coeff j := by
  fun_induction (stage s).profile p with
  --> hp : 0 < profile_count
  --> ⊢ ∃ P, Expands 1 (↑(profile_grade 0 0) - ↑(profile_grade 0 1)) (profile_grade 0 2) (profile_grade 0 3) P ∧ ∀ j ≤ profile_grade 0 3, profile_coeff s 0 j = P.coeff j
  | case1 => exact ⟨1, by simp [profile_grade, Expands.one, profile_coeff.eq_1 s 0]⟩
  | case2 p ne leaf =>
    --> ne : ¬p = 0;  leaf : profile_leaf p = 1 ∨ p ≤ profile_left p ∨ p ≤ profile_right p
    --> ⊢ ∃ P, Expands ((jet (shape_up (profile_right p)) (shape_down (profile_right p))) ((stage s).kernel (profile_left p))) … (profile_grade p 2) (profile_grade p 3) P ∧ …
    obtain ⟨one, fits⟩ := h.leaf hp ne leaf
    --> one : profile_leaf p = 1;  fits : shape_fits (profile_right p) (profile_left p) = 1
    refine (expands_leaf s fits).imp fun P hP => ⟨?_, fun j hj => ?_⟩
    --> P : ℝ[X]
    --> hP : Expands ((jet (shape_up (profile_right p)) (shape_down (profile_right p))) ((stage s).kernel (profile_left p))) (↑(shape_up (profile_right p)) - ↑(shape_down (profile_right p))) (shape_order (profile_right p)) (shape_degree (profile_right p) (kernel_low (profile_left p) + kernel_length (profile_left p) - 1)) P ∧ ∀ (j : ℕ), leaf_coeff s (profile_left p) (profile_right p) j = P.coeff j
    --> ⊢ Expands ((jet (shape_up (profile_right p)) (shape_down (profile_right p))) ((stage s).kernel (profile_left p))) (↑(profile_grade p 0) - ↑(profile_grade p 1)) (profile_grade p 2) (profile_grade p 3) P
    · simpa [profile_grade.eq_1 p, ne, one] using hP.1
    --> P : ℝ[X]
    --> hP : Expands ((jet (shape_up (profile_right p)) (shape_down (profile_right p))) ((stage s).kernel (profile_left p))) (↑(shape_up (profile_right p)) - ↑(shape_down (profile_right p))) (shape_order (profile_right p)) (shape_degree (profile_right p) (kernel_low (profile_left p) + kernel_length (profile_left p) - 1)) P ∧ ∀ (j : ℕ), leaf_coeff s (profile_left p) (profile_right p) j = P.coeff j
    --> j : ℕ;  hj : j ≤ profile_grade p 3
    · rw [profile_coeff, ite_eq_right ne, ite_eq_left leaf, hP.2]
  | case3 p ne leaf left right =>
    --> ne : ¬p = 0;  leaf : ¬(profile_leaf p = 1 ∨ p ≤ profile_left p ∨ p ≤ profile_right p)
    --> left : profile_left p < profile_count → ∃ P, Expands ((stage s).profile (profile_left p)) (↑(profile_grade (profile_left p) 0) - ↑(profile_grade (profile_left p) 1)) (profile_grade (profile_left p) 2) (profile_grade (profile_left p) 3) P ∧ ∀ j ≤ profile_grade (profile_left p) 3, profile_coeff s (profile_left p) j = P.coeff j
    --> right : profile_right p < profile_count → ∃ P, Expands ((stage s).profile (profile_right p)) (↑(profile_grade (profile_right p) 0) - ↑(profile_grade (profile_right p) 1)) (profile_grade (profile_right p) 2) (profile_grade (profile_right p) 3) P ∧ ∀ j ≤ profile_grade (profile_right p) 3, profile_coeff s (profile_right p) j = P.coeff j
    --> ⊢ ∃ P, Expands ((stage s).profile (profile_left p) * (stage s).profile (profile_right p)) … (profile_grade p 2) (profile_grade p 3) P ∧ …
    obtain ⟨P, hP, left⟩ := left (by omega)
    --> P : ℝ[X]
    --> hP : Expands ((stage s).profile (profile_left p)) (↑(profile_grade (profile_left p) 0) - ↑(profile_grade (profile_left p) 1)) (profile_grade (profile_left p) 2) (profile_grade (profile_left p) 3) P
    --> left : ∀ j ≤ profile_grade (profile_left p) 3, profile_coeff s (profile_left p) j = P.coeff j
    obtain ⟨Q, hQ, right⟩ := right (by omega)
    --> Q : ℝ[X]
    --> hQ : Expands ((stage s).profile (profile_right p)) (↑(profile_grade (profile_right p) 0) - ↑(profile_grade (profile_right p) 1)) (profile_grade (profile_right p) 2) (profile_grade (profile_right p) 3) Q
    --> right : ∀ j ≤ profile_grade (profile_right p) 3, profile_coeff s (profile_right p) j = Q.coeff j
    refine ⟨P * Q, ?_, fun j hj => ?_⟩
    --> ⊢ Expands … … (profile_grade p 2) (profile_grade p 3) (P * Q)
    · simpa only [profile_grade.eq_1 p, ne, leaf, ite_false, Nat.cast_add, add_sub_add_comm]
        using hP.mul hQ
    --> j : ℕ;  hj : j ≤ profile_grade p 3  ⊢ profile_coeff s p j = (P * Q).coeff j
    rw [profile_coeff, ite_eq_right ne, ite_eq_right leaf,
      P.as_sum_range_C_mul_X_pow' (Nat.lt_succ_of_le hP.natDegree_le), sum_mul, finsetSum_coeff]
    --> ⊢ (∑ k ∈ range (profile_grade (profile_left p) 3 + 1), if k ≤ j ∧ j - k ≤ profile_grade (profile_right p) 3 then profile_coeff s (profile_left p) k * profile_coeff s (profile_right p) (j - k) else 0) = ∑ b ∈ range (profile_grade (profile_left p) 3).succ, (C (P.coeff b) * X ^ b * Q).coeff j
    refine sum_below_congr rfl fun k hk => ?_
    --> k : ℕ;  hk : k < (profile_grade (profile_left p) 3).succ
    --> ⊢ (if … then … else 0) = (C (P.coeff k) * X ^ k * Q).coeff j
    rw [mul_assoc, coeff_C_mul, coeff_X_pow_mul', ite_and]
    --> ⊢ (if k ≤ j then if … then … else 0 else 0) = P.coeff k * if k ≤ j then Q.coeff (j - k) else 0
    split_ifs with le small
    --> le : k ≤ j;  small : j - k ≤ profile_grade (profile_right p) 3
    --> ⊢ profile_coeff s (profile_left p) k * profile_coeff s (profile_right p) (j - k) = P.coeff k * Q.coeff (j - k)
    · rw [left k (by omega), right _ small]
    --> le : k ≤ j;  small : ¬j - k ≤ profile_grade (profile_right p) 3  ⊢ 0 = P.coeff k * Q.coeff (j - k)
    · rw [Q.coeff_eq_zero_of_natDegree_lt (hQ.natDegree_le.trans_lt (not_le.1 small)), mul_zero]
    --> le : ¬k ≤ j  ⊢ 0 = P.coeff k * 0
    · rw [mul_zero]

/-- Looking on a shelf that is filled with the values of `F` is the same as computing `F`. -/
theorem shelf_eq (F : ℕ → ℕ → ℕ → ℝ) (s : ℕ) {k : ℕ} (hk : k < 2) (hj : j < shelf_width k p) :
    letI q := shelf_search k (shelf_place k s p j) 0 profile_count
    letI i := shelf_place k s p j - shelf_start k q
    (if s < shelf_stages k p then F (i / shelf_width k q) q (i % shelf_width k q) else F s p j) =
      F s p j := ite_eq_right_iff.2 fun hs => by
  --> ⊢ F ((shelf_place k s p j - shelf_start k (shelf_search k (shelf_place k s p j) 0 profile_count)) / shelf_width k (shelf_search k (shelf_place k s p j) 0 profile_count)) (shelf_search k (shelf_place k s p j) 0 profile_count) ((shelf_place k s p j - shelf_start k (shelf_search k (shelf_place k s p j) 0 profile_count)) % shelf_width k (shelf_search k (shelf_place k s p j) 0 profile_count)) = F s p j
  rw [h.shelves p hp k hk s hs j hj]
  --> ⊢ F ((shelf_place k s p j - shelf_start k p) / shelf_width k p) p ((shelf_place k s p j - shelf_start k p) % shelf_width k p) = F s p j
  simp only [shelf_place, Nat.add_sub_cancel_left, mul_add_div_mod hj]

theorem factor_coeff_eq (hj : j ≤ profile_grade p 3) (s : ℕ) :
    factor_coeff s p j = profile_coeff s p j :=
  (h.shelf_eq hp profile_coeff _ two_pos (by simpa [shelf_width])).trans (profile_coeff_stage s)

theorem product_coeff_eq (hj : j ≤ profile_grade p 3) (s : ℕ) :
    product_coeff s p j = profile_coeff s p j := by
  rw [product_coeff, h.factor_coeff_eq hp hj, ite_eq_left_iff]
  --> ⊢ ¬(p = 0 ∨ profile_leaf p = 1 ∨ p ≤ profile_left p ∨ p ≤ profile_right p) → (∑ k ∈ range (profile_grade (profile_left p) 3 + 1), if k ≤ j ∧ j - k ≤ profile_grade (profile_right p) 3 then factor_coeff s (profile_left p) k * factor_coeff s (profile_right p) (j - k) else 0) = profile_coeff s p j
  intro product
  --> product : ¬(p = 0 ∨ profile_leaf p = 1 ∨ p ≤ profile_left p ∨ p ≤ profile_right p)
  rw [profile_coeff, ite_eq_right (by omega), ite_eq_right (by omega)]
  --> ⊢ … = ∑ k ∈ range (profile_grade (profile_left p) 3 + 1), if k ≤ j ∧ j - k ≤ profile_grade (profile_right p) 3 then profile_coeff s (profile_left p) k * profile_coeff s (profile_right p) (j - k) else 0
  refine sum_below_congr rfl fun k hk => ite_congr rfl (fun le => ?_) fun _ => rfl
  --> k : ℕ;  hk : k < profile_grade (profile_left p) 3 + 1
  --> le : k ≤ j ∧ j - k ≤ profile_grade (profile_right p) 3
  --> ⊢ factor_coeff s (profile_left p) k * factor_coeff s (profile_right p) (j - k) = profile_coeff s (profile_left p) k * profile_coeff s (profile_right p) (j - k)
  rw [h.factor_coeff_eq (by omega) (by omega), h.factor_coeff_eq (by omega) le.2]

theorem folded_coeff_eq (hj : j < profile_grade p 3 / 2 + 1) (s : ℕ) :
    folded_coeff s p j = (storedProfile s p).folded (profile_turns p) j := by
  refine (h.shelf_eq hp profile_folded _ one_lt_two hj).trans ?_
  --> ⊢ profile_folded (profile_stage s p) p j = (storedProfile s p).folded (profile_turns p) j
  simp (disch := omega) only [profile_folded, Profile.folded, storedProfile, h.product_coeff_eq hp,
    h.factor_coeff_eq hp, profile_coeff_stage]

/-- **The checker's expansions are exact.** -/
theorem profile_eq (s : ℕ) {θ : ℝ} (hθ : θ ∈ Set.Ico 0 (π / 2)) (φ : ℝ) :
    (stage s).profile p (tan θ • heading φ) = (storedProfile s p).value θ φ :=
  let ⟨_, hP, eq⟩ := h.expands hp s
  hP.value_eq (Q := storedProfile s p) (fun j hj => (h.factor_coeff_eq hp hj s).trans (eq j hj)) hθ

end ProfileFacts

end Jellium.Calculus

end Calculus.ProfileFacts

section Calculus.MatrixFacts

/-! # From matrices of kernels to sheets

By symmetry under rotations, a matrix of kernels is positive at every point if two real matrices are
at every distance, and likewise for its Fourier transform. With suitable variables and scales these
real matrices, the sheets, are sums of cosines or of exponentials. -/

open Finset MeasureTheory Numerics Real

namespace Jellium.Calculus

open Ground

/-- The assertions about matrices. -/
structure MatrixFacts : Prop where
  profiles : ProfileFacts
  sheets : ∀ m < matrix_count, 2 < matrix_kind m ∨ ∀ v < 2 * matrix_kind m,
    matrix_sheet m + v < sheet_count ∧ sheet_matrix (matrix_sheet m + v) = m ∧
      sheet_mode (matrix_sheet m + v) + 2 = 2 * matrix_kind m + v
  domains : ∀ h < sheet_count, if sheet_mode h < 2 then sheet_from h ≤ 0 else
    4 ≤ sheet_mode h ∨ sheet_from h + sheet_from (h + 2) ≤ 0
  entries : ∀ m < matrix_count, 2 < matrix_kind m ∨ ∀ a < matrix_size m, ∀ b < matrix_size m,
    ∀ t < 2, letI e := entry_index m a b t
      Entry m a b t = Summands (entry_start e) (entry_length e) ∧
        ∀ i < entry_length e, entry_fits m a b t (summand_profile (entry_start e + i)) = 1
  constant : ∀ m < matrix_count, ∀ j < blend_count,
    matrix_kind m ≠ 0 ∨ psd (matrix_size m) fun a b => entry_constant j (entry_index m a b 0)
  fits : ∀ h < sheet_count, ∀ a < sheet_size h, ∀ b < sheet_size h, ∀ t < 2,
    letI e := entry_index (sheet_matrix h) a b t
    ∀ i < entry_length e, series_fits (summand_profile (entry_start e + i)) (sheet_mode h)
      (sheet_order h a + sheet_order h b) = 1

/-- The entry with the index `e`, as a kernel. -/
noncomputable def Numbers.entry (num : Numbers) (e : ℕ) : Kernel := ∑ i ∈ range (entry_length e),
  (num.value (scalar_node (summand_scalar (entry_start e + i))) : ℂ) •
    num.profile (summand_profile (entry_start e + i))

/-- The matrix `m` is positive in the sense of its kind, if the entries are the kernels `K`. -/
structure IsPositiveWith (K : ℕ → Kernel) (m : ℕ) : Prop where
  pointwise : matrix_kind m < 2 → ∀ r u,
    0 ≤ form (matrix_size m) (fun a b t => K (entry_index m a b t) r) u u
  wave : matrix_kind m = 2 → ∀ N ν [IsFiniteMeasure ν] x (u : Charge N → ℕ → ℂ), 0 ≤ ∑ i, ∑ j,
    form (matrix_size m) (fun a b t => bond ν i j (K (entry_index m a b t)) x) (u i) (u j)

/-- An entry of the blend `j` of the stages. -/
noncomputable def blendEntry (j e : ℕ) : Kernel :=
  ∑ l ∈ range (blend_length j), (blend_weight j l : ℂ) • (stage (blend_stage j l)).entry e

/-- The same, with a real number `F s p` in place of the profile `p` of the stage `s`. -/
noncomputable def blendValue (F : ℕ → ℕ → ℝ) (j e : ℕ) : ℝ :=
  ∑ l ∈ range (blend_length j), blend_weight j l * ∑ i ∈ range (entry_length e),
    (stage (blend_stage j l)).value (scalar_node (summand_scalar (entry_start e + i))) *
      F (blend_stage j l) (summand_profile (entry_start e + i))

/-- The terms of which a sheet is a sum. -/
noncomputable def sheetBasis (mode : ℕ) (x : ℝ) (n : ℕ) : ℝ :=
  if mode < 2 then harmonic x n else exp (-(n * x))

/-- The series of the profile `p` at the stage `s`, if the terms have the values `f`. -/
noncomputable def seriesValue (f : ℕ → ℝ) (mode order s p : ℕ) : ℝ :=
  ∑ i ∈ range (series_length p mode), series_coeff s p mode i * f (series_term p mode order i)

/-- The sheet `h` of the blend `j`, if the terms have the values `f`. -/
noncomputable def sheetValue (f : ℕ → ℝ) (j h a b : ℕ) : ℝ :=
  letI part t := blendValue (seriesValue f (sheet_mode h) (sheet_order h a + sheet_order h b)) j
    (entry_index (sheet_matrix h) a b t)
  part 0 + sheet_sign h b * part 1

/-- The sheets of the blend `j` are positive on their domains. -/
def HasPositiveSheets (j : ℕ) : Prop := ∀ h < sheet_count, ∀ x ≥ sheet_from h,
  (sheet_mode h < 2 → x < π / 2) → psd (sheet_size h) (sheetValue (sheetBasis (sheet_mode h) x) j h)

/-- The polynomial in the Fourier transform of a leaf. -/
noncomputable def leafTransform (k : ℝ) (s p : ℕ) : ℝ :=
  ∑ i ∈ range (kernel_length (profile_left p)),
    (stage s).weights (profile_left p) i * ((-1) ^ profile_grade p 1 * k ^ profile_power p i)

variable {F : ℕ → ℕ → ℝ} {j m p a b t e i mode order : ℕ}

theorem blendEntry_apply {r : Point 2} {c : ℂ} (h : ∀ s, ∀ i < entry_length e,
    (stage s).profile (summand_profile (entry_start e + i)) r =
      c * F s (summand_profile (entry_start e + i))) :
    blendEntry j e r = c * blendValue F j e := by
  simp only [← mem_range] at h
  --> h : ∀ (s i : ℕ), i ∈ range (entry_length e) → …
  simp +contextual only [blendEntry, Numbers.entry, blendValue, _root_.sum_apply, smul_apply, h,
    smul_eq_mul, Complex.ofReal_sum, Complex.ofReal_mul, mul_left_comm _ c, ← mul_sum]

theorem leafTransform_eq (s : ℕ) (x : ℝ) (wave : ¬mode < 2) (fits : series_fits p mode order = 1) :
    letI y := if mode < 4 then -x else x
    leafTransform (exp (2 * y)) s p =
      exp y ^ order * seriesValue (sheetBasis mode x) mode order s p := by
  obtain ⟨-, -, -, fits⟩ := (ite_eq_right wave).mp (one_ne_zero.ite_eq_left_iff.1 fits)
  --> fits : ∀ i < kernel_length (profile_left p), if mode < 4 then order ≤ 2 * profile_power p i else 2 * profile_power p i ≤ order
  simp only [seriesValue, series_length, series_coeff, series_term, sheetBasis, ite_eq_right wave,
    mul_sum]
  --> ⊢ … = ∑ i ∈ range (kernel_length (profile_left p)), … * ((-1) ^ profile_grade p 1 * stage_number s (kernel_start (profile_left p) + i) * rexp (-(↑(if mode < 4 then 2 * profile_power p i - order else order - 2 * profile_power p i) * x)))
  refine sum_below_congr rfl fun i hi => ?_
  --> i : ℕ;  hi : i < kernel_length (profile_left p)
  --> ⊢ (stage s).weights (profile_left p) i * ((-1) ^ profile_grade p 1 * rexp (2 * if mode < 4 then -x else x) ^ profile_power p i) = …
  specialize fits i hi
  --> fits : if mode < 4 then order ≤ 2 * profile_power p i else 2 * profile_power p i ≤ order
  rw [Numbers.weights, show (stage s).get = stage_number s from rfl, mul_left_comm (exp _ ^ order)]
  --> ⊢ … * ((-1) ^ profile_grade p 1 * rexp (2 * if mode < 4 then -x else x) ^ profile_power p i) = (-1) ^ profile_grade p 1 * stage_number s (kernel_start (profile_left p) + i) * (rexp (if mode < 4 then -x else x) ^ order * …)
  split_ifs at fits ⊢ <;> push_cast [← exp_nat_mul, ← exp_add, fits] <;> ring_nf

namespace MatrixFacts

variable (h : MatrixFacts)
include h

/-- A sheet is a real matrix of the values `F`, with rescaled rows and columns. -/
theorem psd_blendValue (positive : HasPositiveSheets j) {k : ℕ} (hk : k < sheet_count) {x q : ℝ}
    (low : sheet_from k ≤ x) (high : sheet_mode k < 2 → x < π / 2)
    (eq : ∀ s p order, series_fits p (sheet_mode k) order = 1 →
      F s p = q ^ order * seriesValue (sheetBasis (sheet_mode k) x) (sheet_mode k) order s p) :
    psd (sheet_size k) fun a b => blendValue F j (entry_index (sheet_matrix k) a b 0) +
      sheet_sign k b * blendValue F j (entry_index (sheet_matrix k) a b 1) := by
  refine psd_of_scaled (positive k hk x low high) (q ^ sheet_order k ·) fun a ha b hb => ?_
  --> a : ℕ;  ha : a < sheet_size k;  b : ℕ;  hb : b < sheet_size k
  --> ⊢ … = q ^ sheet_order k a * q ^ sheet_order k b * sheetValue (sheetBasis (sheet_mode k) x) j k a b
  have each (t ht s i hi) := eq s _ _ (h.fits k hk a ha b hb t ht i (mem_range.1 hi))
  --> each : ∀ t < 2, ∀ (s i : ℕ), i ∈ range (entry_length (entry_index (sheet_matrix k) a b t)) → F s (summand_profile (entry_start (entry_index (sheet_matrix k) a b t) + i)) = q ^ (sheet_order k a + sheet_order k b) * seriesValue (sheetBasis (sheet_mode k) x) (sheet_mode k) (sheet_order k a + sheet_order k b) s (summand_profile (entry_start (entry_index (sheet_matrix k) a b t) + i))
  simp +contextual only [sheetValue, blendValue, each 0 two_pos, each 1 one_lt_two,
    mul_left_comm _ (q ^ _), ← mul_sum]
  ring

variable (hm : m < matrix_count)
include hm

section

variable (ha : a < matrix_size m) (hb : b < matrix_size m) (ht : t < 2)
  (hi : i < entry_length (entry_index m a b t))
include ha hb ht hi

theorem summand (kind : matrix_kind m ≤ 2) :
    letI p := summand_profile (entry_start (entry_index m a b t) + i)
    p < profile_count ∧ (matrix_kind m = 0 → p = 0 ∧ t = 0) ∧ (matrix_kind m ≠ 0 →
      entrySpin (matrix_spin m) a b t = profile_grade p 0 - profile_grade p 1) := by
  have fits := one_ne_zero.ite_eq_left_iff.1
    (((h.entries m hm).resolve_left kind.not_gt a ha b hb t ht).2 i hi)
  --> fits : summand_profile (entry_start (entry_index m a b t) + i) < profile_count ∧ if matrix_kind m = 0 then summand_profile (entry_start (entry_index m a b t) + i) = 0 ∧ t = 0 else profile_grade (summand_profile (entry_start (entry_index m a b t) + i)) 0 + matrix_spin m a + 2 * t * matrix_spin m b = profile_grade (summand_profile (entry_start (entry_index m a b t) + i)) 1 + matrix_spin m b
  rw [entrySpin]
  --> ⊢ … ∧ … ∧ (matrix_kind m ≠ 0 → (-1) ^ t * ↑(matrix_spin m b) - ↑(matrix_spin m a) = …)
  split_ifs at fits <;> interval_cases t <;> omega

theorem summand_leaf (kind : matrix_kind m = 2) :
    letI p := summand_profile (entry_start (entry_index m a b t) + i)
    (p ≠ 0 ∧ profile_leaf p = 1) ∧ kernel_seed (profile_left p) = 2 := by
  obtain ⟨lt, own, mode⟩ := (h.sheets m hm).resolve_left (by omega) 0 (by omega)
  --> lt : matrix_sheet m + 0 < sheet_count;  own : sheet_matrix (matrix_sheet m + 0) = m
  --> mode : sheet_mode (matrix_sheet m + 0) + 2 = 2 * matrix_kind m + 0
  have fits := h.fits _ lt
  --> fits : ∀ a < sheet_size (matrix_sheet m + 0), ∀ b < sheet_size (matrix_sheet m + 0), ∀ t < 2, ∀ i < entry_length (entry_index (sheet_matrix (matrix_sheet m + 0)) a b t), series_fits (summand_profile (entry_start (entry_index (sheet_matrix (matrix_sheet m + 0)) a b t) + i)) (sheet_mode (matrix_sheet m + 0)) (sheet_order (matrix_sheet m + 0) a + sheet_order (matrix_sheet m + 0) b) = 1
  simp only [sheet_size, own] at fits
  --> fits : ∀ a < matrix_size m, ∀ b < matrix_size m, ∀ t < 2, ∀ i < entry_length (entry_index m a b t), series_fits (summand_profile (entry_start (entry_index m a b t) + i)) (sheet_mode (matrix_sheet m + 0)) … = 1
  have := (ite_eq_right (by omega)).mp (one_ne_zero.ite_eq_left_iff.1 (fits a ha b hb t ht i hi))
  exact ⟨⟨this.1, this.2.1⟩, this.2.2.1⟩

end

theorem form_nonneg_of_constant (hj : j < blend_count) (kind : matrix_kind m = 0) (r : Point 2)
    (u : ℕ → ℂ) :
    0 ≤ form (matrix_size m) (fun a b t => blendEntry j (entry_index m a b t) r) u u := by
  have fits {a b t i} (ha hb ht hi) := (@h.summand m a b t i hm ha hb ht hi (by omega)).2.1 kind
  --> fits : ∀ {a b t i : ℕ}, a < matrix_size m → b < matrix_size m → t < 2 → i < entry_length (entry_index m a b t) → summand_profile (entry_start (entry_index m a b t) + i) = 0 ∧ t = 0
  refine form_nonneg (φ := 0) (A := fun a b t => blendValue 1 j (entry_index m a b t)) 0
    (fun v _ => psd_of_scaled ((h.constant m hm j hj).neg_resolve_left kind) 1 fun a ha b hb => ?_)
    fun a ha b hb t ht => blendEntry_apply fun s i hi => ?_
  --> v : ℕ;  x✝ : v < 2;  a : ℕ;  ha : a < matrix_size m;  b : ℕ;  hb : b < matrix_size m
  --> ⊢ blendValue 1 j (entry_index m a b 0) + (-1) ^ v * blendValue 1 j (entry_index m a b 1) = 1 a * 1 b * entry_constant j (entry_index m a b 0)
  · have empty := Nat.eq_zero_of_not_pos fun pos => one_ne_zero (fits ha hb one_lt_two pos).2
    --> empty : entry_length (entry_index m a b 1) = 0
    simp [blendValue, empty, entry_constant, scalar_value, Scalar, node_value_eq]
  --> a : ℕ;  ha : a < matrix_size m;  b : ℕ;  hb : b < matrix_size m;  t : ℕ;  ht : t < 2;  s i : ℕ
  --> hi : i < entry_length (entry_index m a b t)
  --> ⊢ ((stage s).profile (summand_profile (entry_start (entry_index m a b t) + i))) r = cis (↑(entrySpin 0 a b t) * 0) * ↑(1 s (summand_profile (entry_start (entry_index m a b t) + i)))
  · simp [(fits ha hb ht hi).1, Numbers.profile]

theorem form_nonneg_of_sheets (positive : HasPositiveSheets j) (kind : matrix_kind m = 1)
    (r : Point 2) (u : ℕ → ℂ) :
    0 ≤ form (matrix_size m) (fun a b t => blendEntry j (entry_index m a b t) r) u u := by
  obtain ⟨θ, hθ, φ, rfl⟩ := exists_tan_heading r
  --> θ : ℝ;  hθ : θ ∈ Set.Ico 0 (π / 2);  φ : ℝ
  --> ⊢ 0 ≤ form (matrix_size m) (fun a b t => (blendEntry j (entry_index m a b t)) (tan θ • Crystal.heading φ)) u u
  let F (s p) := √(cos θ) ^ profile_grade p 2 * (storedProfile s p).radial θ
  refine form_nonneg (φ := φ) (A := fun a b t => blendValue F j (entry_index m a b t))
    (matrix_spin m) (fun v hv => ?_) fun a ha b hb t ht => blendEntry_apply fun s i hi => ?_
  --> v : ℕ;  hv : v < 2
  --> ⊢ psd (matrix_size m) fun a b => blendValue F j (entry_index m a b 0) + (-1) ^ v * blendValue F j (entry_index m a b 1)
  · obtain ⟨lt, own, mode⟩ := (h.sheets m hm).resolve_left (by omega) v (by omega)
    --> lt : matrix_sheet m + v < sheet_count;  own : sheet_matrix (matrix_sheet m + v) = m
    --> mode : sheet_mode (matrix_sheet m + v) + 2 = 2 * matrix_kind m + v
    replace mode : sheet_mode (matrix_sheet m + v) = v := by omega
    have key := h.psd_blendValue (F := F) (q := √(cos θ)) positive lt
      (((ite_eq_left (by omega)).mp (h.domains _ lt)).trans hθ.1) fun _ => hθ.2
    simp only [sheet_size, sheet_sign, own, mode, seriesValue, series_length, series_coeff,
      series_term, sheetBasis, ite_eq_left hv] at key
    --> key : (∀ (s p order : ℕ), series_fits p v order = 1 → F s p = √(cos θ) ^ order * ∑ x ∈ range (profile_grade p 3 / 2 + 1), folded_coeff s p x * harmonic θ (2 * (profile_grade p 3 - 2 * x) + profile_turns p % 2)) → psd (matrix_size m) fun a b => blendValue F j (entry_index m a b 0) + (-1) ^ (v + 0) * blendValue F j (entry_index m a b 1)
    refine key fun s p order fits => ?_
    --> s p order : ℕ;  fits : series_fits p v order = 1
    --> ⊢ F s p = √(cos θ) ^ order * ∑ x ∈ range (profile_grade p 3 / 2 + 1), folded_coeff s p x * harmonic θ (2 * (profile_grade p 3 - 2 * x) + profile_turns p % 2)
    obtain ⟨hp, rfl⟩ := (ite_eq_left hv).mp (one_ne_zero.ite_eq_left_iff.1 fits)
    --> hp : p < profile_count;  fits : series_fits p v (profile_grade p 2) = 1
    --> ⊢ F s p = √(cos θ) ^ profile_grade p 2 * …
    rw [sum_below_congr rfl fun i hi => by rw [h.profiles.folded_coeff_eq hp hi]]
    --> ⊢ F s p = √(cos θ) ^ profile_grade p 2 * ∑ i ∈ range (profile_grade p 3 / 2 + 1), (storedProfile s p).folded (profile_turns p) i * harmonic θ (2 * (profile_grade p 3 - 2 * i) + profile_turns p % 2)
    exact congrArg _ ((storedProfile s p).radial_eq_sum (profile_grade p 1)
      (by simp only [storedProfile, profile_turns]; /-> ⊢ ↑(profile_grade p 0) - ↑(profile_grade p 1) = ↑(profile_grade p 0 + 3 * profile_grade p 1) - 4 * ↑(profile_grade p 1) -/ omega))
  --> a : ℕ;  ha : a < matrix_size m;  b : ℕ;  hb : b < matrix_size m;  t : ℕ;  ht : t < 2;  s i : ℕ
  --> hi : i < entry_length (entry_index m a b t)
  --> ⊢ ((stage s).profile (summand_profile (entry_start (entry_index m a b t) + i))) (tan θ • Crystal.heading φ) = cis (↑(entrySpin (matrix_spin m) a b t) * φ) * ↑(F s (summand_profile (entry_start (entry_index m a b t) + i)))
  · obtain ⟨lt, -, spin⟩ := h.summand hm ha hb ht hi (by omega)
    --> lt : summand_profile (entry_start (entry_index m a b t) + i) < profile_count
    --> spin : matrix_kind m ≠ 0 → entrySpin (matrix_spin m) a b t = ↑(profile_grade (summand_profile (entry_start (entry_index m a b t) + i)) 0) - ↑(profile_grade (summand_profile (entry_start (entry_index m a b t) + i)) 1)
    rw [h.profiles.profile_eq lt s hθ, spin (by omega)]
    --> ⊢ (storedProfile s …).value θ φ = cis (↑(↑(profile_grade … 0) - ↑(profile_grade (summand_profile (entry_start (entry_index m a b t) + i)) 1)) * φ) * ↑(F s (summand_profile (entry_start (entry_index m a b t) + i)))
    rfl

theorem psd_leafTransform (positive : HasPositiveSheets j) (kind : matrix_kind m = 2) {k : ℝ}
    (hk : 0 < k) {v : ℕ} (hv : v < 2) :
    psd (matrix_size m) fun a b => blendValue (leafTransform k) j (entry_index m a b 0) +
      (-1) ^ (v + matrix_spin m b) * blendValue (leafTransform k) j (entry_index m a b 1) := by
  have sheets := (h.sheets m hm).resolve_left (by omega)
  --> sheets : ∀ v < 2 * matrix_kind m, matrix_sheet m + v < sheet_count ∧ sheet_matrix (matrix_sheet m + v) = m ∧ sheet_mode (matrix_sheet m + v) + 2 = 2 * matrix_kind m + v
  obtain ⟨y, rfl⟩ : ∃ y, k = exp (2 * y) :=
    ⟨log k / 2, by rw [mul_div_cancel₀ _ two_ne_zero, exp_log hk]⟩
  --> ⊢ psd (matrix_size m) fun a b => blendValue (leafTransform (rexp (2 * y))) j (entry_index m a b 0) + (-1) ^ (v + matrix_spin m b) * blendValue (leafTransform (rexp (2 * y))) j (entry_index m a b 1)
  obtain ⟨w, hw, x, low, rfl⟩ : ∃ w < 2, ∃ x ≥ sheet_from (matrix_sheet m + (v + 2 * w)),
      (if 2 * (w + 1) + v < 4 then -x else x) = y := by
    obtain ⟨lt, -, mode⟩ := sheets v (by omega)
    --> lt : matrix_sheet m + v < sheet_count
    --> mode : sheet_mode (matrix_sheet m + v) + 2 = 2 * matrix_kind m + v
    have cover := ((ite_eq_right (by omega)).mp (h.domains _ lt)).resolve_left (by omega)
    --> cover : sheet_from (matrix_sheet m + v) + sheet_from (matrix_sheet m + v + 2) ≤ 0
    rcases le_total (sheet_from (matrix_sheet m + v)) (-y) with le | le
    --> le : sheet_from (matrix_sheet m + v) ≤ -y
    · exact ⟨0, two_pos, -y, le, by rw [ite_eq_left (by omega), neg_neg]⟩
    --> le : -y ≤ sheet_from (matrix_sheet m + v)
    · exact ⟨1, one_lt_two, y, by rw [← add_assoc]; linarith, ite_eq_right (by omega)⟩
  --> ⊢ psd (matrix_size m) fun a b => blendValue (leafTransform (rexp (2 * if 2 * (w + 1) + v < 4 then -x else x))) j (entry_index m a b 0) + (-1) ^ (v + matrix_spin m b) * blendValue (leafTransform (rexp (2 * if 2 * (w + 1) + v < 4 then -x else x))) j (entry_index m a b 1)
  obtain ⟨lt, own, mode⟩ := sheets (v + 2 * w) (by omega)
  --> lt : matrix_sheet m + (v + 2 * w) < sheet_count
  --> own : sheet_matrix (matrix_sheet m + (v + 2 * w)) = m
  --> mode : sheet_mode (matrix_sheet m + (v + 2 * w)) + 2 = 2 * matrix_kind m + (v + 2 * w)
  replace mode : sheet_mode (matrix_sheet m + (v + 2 * w)) = 2 * (w + 1) + v := by omega
  have key := h.psd_blendValue positive lt low (by omega) fun s _ _ =>
    leafTransform_eq s x (by omega)
  simpa only [sheet_size, sheet_sign, own, mode, ite_eq_right (show ¬2 * (w + 1) + v < 2 by omega),
    pow_add, pow_mul, neg_one_sq, one_pow, one_mul] using key

/-- **A matrix is positive if its sheets are.** -/
theorem isPositiveWith (hj : j < blend_count) (positive : HasPositiveSheets j) :
    IsPositiveWith (blendEntry j) m := by
  refine ⟨fun kind => ?_, fun kind N ν _ x => ?_⟩
  --> kind : matrix_kind m < 2
  --> ⊢ ∀ (r : Point 2) (u : ℕ → ℂ), 0 ≤ form (matrix_size m) (fun a b t => (blendEntry j (entry_index m a b t)) r) u u
  · by_cases zero : matrix_kind m = 0
    --> zero : matrix_kind m = 0
    exacts [h.form_nonneg_of_constant hm hj zero, h.form_nonneg_of_sheets hm positive (by omega)]
  --> kind : matrix_kind m = 2;  N : ℕ;  ν : Measure (Point 2);  x✝ : IsFiniteMeasure ν;  x : Config 2 N
  --> ⊢ ∀ (u : Charge N → ℕ → ℂ), 0 ≤ ∑ i, ∑ j_1, form (matrix_size m) (fun a b t => ((bond ν i j_1) (blendEntry j (entry_index m a b t))) x) (u i) (u j_1)
  refine sum_form_bond_nonneg ν x (matrix_spin m)
    (f := fun a b t k => blendValue (leafTransform k) j (entry_index m a b t))
    (fun a ha b hb t ht => .sum _ fun l _ => .sum _ fun i hi => ?_)
    fun k hk v => h.psd_leafTransform hm positive kind hk
  --> a : ℕ;  ha : a < matrix_size m;  b : ℕ;  hb : b < matrix_size m;  t : ℕ;  ht : t < 2;  l : ℕ
  --> x✝ : l < blend_length j;  i : ℕ;  hi : i < entry_length (entry_index m a b t)
  --> ⊢ HasTransform ((stage (blend_stage j l)).profile (summand_profile (entry_start (entry_index m a b t) + i))) (entrySpin (matrix_spin m) a b t) fun k => leafTransform k (blend_stage j l) (summand_profile (entry_start (entry_index m a b t) + i))
  obtain ⟨⟨ne, leaf⟩, seed⟩ := h.summand_leaf hm ha hb ht hi kind
  --> seed : kernel_seed (profile_left (summand_profile (entry_start (entry_index m a b t) + i))) = 2
  --> ne : summand_profile (entry_start (entry_index m a b t) + i) ≠ 0
  --> leaf : profile_leaf (summand_profile (entry_start (entry_index m a b t) + i)) = 1
  rw [(h.summand hm ha hb ht hi kind.le).2.2 (by omega)]
  --> ⊢ HasTransform … (↑(profile_grade … 0) - ↑(profile_grade (summand_profile (entry_start (entry_index m a b t) + i)) 1)) fun k => leafTransform k (blend_stage j l) (summand_profile (entry_start (entry_index m a b t) + i))
  generalize summand_profile _ = p at ne leaf seed
  --> p : ℕ;  ne : p ≠ 0;  leaf : profile_leaf p = 1;  seed : kernel_seed (profile_left p) = 2
  --> ⊢ HasTransform ((stage (blend_stage j l)).profile p) (↑(profile_grade p 0) - ↑(profile_grade p 1)) fun k => leafTransform k (blend_stage j l) p
  simp only [Numbers.profile.eq_1 _ p, leafTransform, profile_power, profile_grade.eq_1 p, ne,
    leaf, true_or, ite_true, ite_false, one_ne_zero, Numbers.kernel, seed]
  exact hasTransform_radial ..

/-- The kernels `Numbers.entry` are the entries that the derivation uses. -/
theorem isLocal_isWave {e : Fin 2 → Point 2} {V : Obs (Point 2) ℝ} {g : ℝ} {s : Sample e V g}
    {M : Model s} (positive : IsPositiveWith M.num.entry m) :
    (matrix_kind m < 2 → M.IsLocal m) ∧ (matrix_kind m = 2 → M.IsWave m) := by
  have value (a) (ha : a < matrix_size m) (b) (hb : b < matrix_size m) (t) (ht : t < 2) (ρ)
      (kind : matrix_kind m ≤ 2) (hρ : IsLabelling ρ ∨ matrix_kind m = 2) :
      M.value ρ (Entry m a b t) = s.bond (ρ 1) (ρ 2) (M.num.entry (entry_index m a b t)) := by
    rw [((h.entries m hm).resolve_left kind.not_gt a ha b hb t ht).1, M.value_tree Summands.eq_1,
      Numbers.entry, map_sum]
    refine sum_below_congr rfl fun i hi => ?_
    --> i : ℕ;  hi : i < entry_length (entry_index m a b t)
    --> ⊢ Model.value ρ M (Times (Scalar (summand_scalar (entry_start (entry_index m a b t) + i))) (ProfileNode (summand_profile (entry_start (entry_index m a b t) + i)))) = (s.bond (ρ 1) (ρ 2)) (↑(M.num.value (scalar_node (summand_scalar (entry_start (entry_index m a b t) + i)))) • M.num.profile (summand_profile (entry_start (entry_index m a b t) + i)))
    rw [M.value_times, Scalar, M.value_constant, smul_one_mul, map_smul, Complex.coe_smul,
      h.profiles.value_profileNode (h.summand hm ha hb ht hi kind).1 M
        (hρ.imp_right fun kind => (h.summand_leaf hm ha hb ht hi kind).1)]
  refine ⟨fun kind ρ hρ x u => ?_, fun kind =>
    ⟨fun i j a b t => s.bond i j (M.num.entry (entry_index m a b t)),
      fun a ha b hb t ht ρ => value a ha b hb t ht ρ kind.le (.inr kind), positive.wave kind _ _⟩⟩
  --> kind : matrix_kind m < 2;  ρ : ℕ → Charge (s.n ^ 2);  hρ : IsLabelling ρ;  x : Config 2 (s.n ^ 2)
  --> u : ℕ → ℂ  ⊢ 0 ≤ form (matrix_size m) (fun a b t => (Model.value ρ M (Entry m a b t)) x) u u
  obtain ⟨i, hi⟩ := hρ.exists_some 1
  --> i : Fin (s.n ^ 2);  hi : ρ 1 = some i
  obtain ⟨j, hj⟩ := hρ.exists_some 2
  --> j : Fin (s.n ^ 2);  hj : ρ 2 = some j
  refine (positive.pointwise kind (x i - x j) u).trans_eq
    (form_congr (fun a ha b hb t ht => ?_) (fun _ _ => rfl) fun _ _ => rfl)
  --> a : ℕ;  ha : a < matrix_size m;  b : ℕ;  hb : b < matrix_size m;  t : ℕ;  ht : t < 2
  --> ⊢ (M.num.entry (entry_index m a b t)) (x i - x j) = (Model.value ρ M (Entry m a b t)) x
  rw [value a ha b hb t ht ρ kind.le (.inl hρ), hi, hj, bond_some_some, between_apply]

end MatrixFacts

end Jellium.Calculus

end Calculus.MatrixFacts

section Calculus.SheetFacts

/-! # The sheets are positive

The domain of a sheet is cut into pieces. On each, the sheet is close to its Taylor polynomial,
which lies in the convex hull of Bézier's control points. The checker finds that these matrices are
positive, with enough to spare for the remainder. -/

open Finset Numerics Real

namespace Jellium.Calculus

attribute [local congr] sum_below_congr

/-- The assertions about sheets. -/
structure SheetFacts : Prop where
  matrices : MatrixFacts
  owner : ∀ s < span_count, ∀ k < span_degree s + 1, span_owner (span_start s + k) = s
  strips : ∀ h < sheet_count, ∀ a < sheet_size h,
    0 < sheet_scale h a ∧ ∀ b < sheet_size h, strip_fits h a b = 1
  first : ∀ h < sheet_count, ∀ j < blend_count,
    piece_starts (sheet_piece h j) j h (sheet_from h) = 1
  pieces : ∀ p < piece_count, piece_fits p = 1
  positive : ∀ p < piece_count, ∀ k < span_degree (piece_span p) + 1,
    psd (sheet_size (piece_sheet p)) fun a b => piece_entry p k a b

variable {c i j k p s a b mode order : ℕ} {x : ℝ} {f : ℕ → ℝ}

/-- A strip misses no term of a summand, and counts none twice. -/
theorem sum_summand_coeff (holds : strip_holds c (summand_profile i) mode order = 1) :
    ∑ k ∈ range (strip_length c),
        summand_coeff s i mode order (strip_term c k) * f (strip_term c k) =
      scalar_value s (summand_scalar i) * seriesValue f mode order s (summand_profile i) := by
  obtain ⟨pos, holds⟩ := one_ne_zero.ite_eq_left_iff.1 holds
  --> pos : 0 < strip_step c
  have place (k) : strip_place c (strip_term c k) = k := by simp [strip_place, strip_term, pos]
  simp only [summand_coeff, seriesValue, ite_zero_mul, ← sum_filter, mul_sum]
  apply sum_nbij' (series_place (summand_profile i) mode order <| strip_term c ·)
    (strip_place c <| series_term (summand_profile i) mode order ·) <;>
    simp +contextual [holds, place, mul_assoc]

/-- So it adds up to an entry of the sheet, times the scales. -/
theorem sum_strip_blend (fits : strip_fits k a b = 1) (hb : b < sheet_size k) :
    letI c := strip_index k a b
    ∑ i ∈ range (strip_length c), strip_blend j (strip_start c + i) * f (strip_term c i) =
      sheet_scale k a * sheet_scale k b * sheetValue f j k a b := by
  obtain ⟨own, found, holds⟩ := one_ne_zero.ite_eq_left_iff.1 fits
  --> own : strip_sheet (strip_index k a b) = k
  --> found : ∀ i < strip_length (strip_index k a b), strip_search (strip_start (strip_index k a b) + i) 0 strip_count = strip_index k a b
  --> holds : ∀ t < 2, ∀ i < entry_length (entry_index (sheet_matrix k) a b t), strip_holds (strip_index k a b) (summand_profile (entry_start (entry_index (sheet_matrix k) a b t) + i)) (sheet_mode k) (sheet_order k a + sheet_order k b) = 1
  have entry : strip_index k a b - sheet_strip k = a * sheet_size k + b := add_tsub_cancel_left ..
  have each (t ht i hi s) := (sum_summand_coeff (s := s) (f := f) (holds t ht i hi)).symm
  simp only [scalar_value, Scalar, node_value_eq] at each
  simp +contextual only [strip_blend, strip_stage, found, own, entry, mul_add_div_mod hb,
    Nat.add_sub_cancel_left, sheetValue, blendValue, each 0 two_pos, each 1 one_lt_two]
  simp only [sheet_coeff, entry_coeff, mul_add, add_mul, mul_sum, sum_mul, sum_add_distrib,
    sum_comm (s := range (strip_length _))]
  congr! 4 <;> ring

/-- The functions `f` are as close as the checker thinks to their polynomials on the span `s`. -/
def IsInSpan (s : ℕ) (f : ℕ → ℝ) : Prop := ∃ τ ∈ Set.Ico (-1 : ℝ) 1, ∀ n,
  |f n - ∑ k ∈ range (span_degree s + 1), span_taylor (span_start s + k) n * τ ^ k| ≤ span_error s n

namespace SheetFacts

variable (h : SheetFacts)
include h

theorem isInSpan (hs : s < span_count) (pos : 0 < span_radius s)
    (kind : if mode < 2 then span_kind s = 0 else span_kind s ≠ 0)
    (low : span_centre s - span_radius s ≤ x)
    (high : span_kind s < 2 → x < span_centre s + span_radius s) :
    IsInSpan s (sheetBasis mode x) := by
  replace kind : mode < 2 ↔ span_kind s = 0 := by split_ifs at kind <;> omega
  simp +contextual only [IsInSpan, span_taylor, span_error, h.owner s hs, Nat.add_sub_cancel_left,
    sheetBasis, kind]
  by_cases finite : span_kind s < 2
  --> finite : span_kind s < 2  ⊢ (long)
  · obtain ⟨τ, rfl⟩ : ∃ τ, x = span_centre s + span_radius s * τ :=
      ⟨(x - span_centre s) / span_radius s, by field⟩
    have mem : τ ∈ Set.Ico (-1) 1 := ⟨by nlinarith, by nlinarith [high finite]⟩
    have small := abs_le.2 ⟨mem.1, mem.2.le⟩
    --> small : |τ| ≤ 1  ⊢ (long)
    refine ⟨τ, mem, fun n => ?_⟩
    --> n : ℕ  ⊢ (long)
    interval_cases span_kind s <;> simp only [one_ne_zero, ite_true, ite_false]
    --> kind : mode < 2 ↔ 0 = 0;  finite : 0 < 2
    --> high : 0 < 2 → span_centre s + span_radius s * τ < span_centre s + span_radius s
    --> ⊢ |harmonic (span_centre s + span_radius s * τ) n - ∑ i ∈ range (span_degree s + 1), (↑(n / 2) * span_radius s) ^ i / ↑i.factorial * cos (↑(n / 2) * span_centre s + (↑i - ↑(n % 2)) * (π / 2)) * τ ^ i| ≤ span_rest (span_degree s) (↑(n / 2) * span_radius s)
    · refine le_of_eq_of_le ?_ (abs_cos_sub_taylor_le (d := span_degree s)
        ((n / 2 : ℕ) * span_centre s - (n % 2 : ℕ) * (π / 2)) (by positivity) small)
      --> ⊢ … = |cos (↑(n / 2) * span_centre s - ↑(n % 2) * (π / 2) + ↑(n / 2) * span_radius s * τ) - ∑ k ∈ range (span_degree s + 1), (↑(n / 2) * span_radius s) ^ k / ↑k.factorial * cos (↑(n / 2) * span_centre s - ↑(n % 2) * (π / 2) + ↑k * (π / 2)) * τ ^ k|
      simp only [harmonic]
      --> ⊢ |cos (↑(n / 2) * (span_centre s + span_radius s * τ) - ↑(n % 2) * (π / 2)) - …| = …
      ring_nf
    --> kind : mode < 2 ↔ 1 = 0;  finite : 1 < 2
    --> high : 1 < 2 → span_centre s + span_radius s * τ < span_centre s + span_radius s
    --> ⊢ |rexp (-(↑n * (span_centre s + span_radius s * τ))) - ∑ i ∈ range (span_degree s + 1), (-(↑n * span_radius s)) ^ i / ↑i.factorial * rexp (-(↑n * span_centre s)) * τ ^ i| ≤ span_rest (span_degree s) (↑n * span_radius s) * rexp (-(↑n * span_centre s))
    · refine le_of_eq_of_le ?_ (abs_exp_sub_taylor_le (d := span_degree s) _ (by positivity) small)
      --> ⊢ … = |rexp (-(↑n * span_centre s) - ↑n * span_radius s * τ) - ∑ k ∈ range (span_degree s + 1), (-(↑n * span_radius s)) ^ k / ↑k.factorial * rexp (-(↑n * span_centre s)) * τ ^ k|
      rw [mul_add, neg_add', mul_assoc]
  --> finite : ¬span_kind s < 2  ⊢ (long)
  refine ⟨0, by norm_num, fun n => ?_⟩
  --> n : ℕ  ⊢ (long)
  simp only [show span_kind s ≠ 0 by omega, show span_kind s ≠ 1 by omega, ite_false]
  --> ⊢ |rexp (-(↑n * x)) - ∑ i ∈ range (span_degree s + 1), ↑(if n = 0 ∧ i = 0 then 1 else 0) * 0 ^ i| ≤ if n = 0 then 0 else rexp (-(↑n * (span_centre s - span_radius s)))
  split_ifs with zero
  --> zero : n = 0
  --> ⊢ |rexp (-(↑n * x)) - ∑ i ∈ range (span_degree s + 1), ↑(if n = 0 ∧ i = 0 then 1 else 0) * 0 ^ i| ≤ 0
  · simp [zero]
  --> zero : ¬n = 0
  --> ⊢ |rexp (-(↑n * x)) - ∑ i ∈ range (span_degree s + 1), ↑(if n = 0 ∧ i = 0 then 1 else 0) * 0 ^ i| ≤ rexp (-(↑n * (span_centre s - span_radius s)))
  · simpa [zero] using mul_le_mul_of_nonneg_left low n.cast_nonneg

theorem psd_of_isInSpan (hp : p < piece_count) (hk : piece_sheet p < sheet_count)
    (hs : piece_span p < span_count) (near : IsInSpan (piece_span p) f) :
    psd (sheet_size (piece_sheet p)) (sheetValue f (piece_blend p) (piece_sheet p)) := by
  obtain ⟨τ, hτ, near⟩ := near
  --> τ : ℝ;  hτ : τ ∈ Set.Ico (-1) 1
  --> near : ∀ (n : ℕ), |f n - ∑ k ∈ range (span_degree (piece_span p) + 1), span_taylor (span_start (piece_span p) + k) n * τ ^ k| ≤ span_error (piece_span p) n
  let S (f : ℕ → ℝ) (a b) := letI c := strip_index (piece_sheet p) a b
    ∑ i ∈ range (strip_length c),
      strip_blend (piece_blend p) (strip_start c + i) * f (strip_term c i)
  have linear (n) (F : ℕ → ℕ → ℝ) (w : ℕ → ℝ) (a b) :
      ∑ k ∈ range n, S (F k) a b * w k = S (fun i => ∑ k ∈ range n, F k i * w k) a b := by
    simp only [S, sum_mul, mul_sum, mul_assoc]
    exact sum_comm
  refine psd_of_scaled (A := S f) (psd_of_near (E := entry_error p) (fun a b => ?_)
    (psd_of_bezier (T := fun k => S (span_taylor (span_start (piece_span p) + k))) hτ fun k lt =>
      psd_of_scaled (h.positive p hp k lt) 1 fun a ha b _ => ?_))
    (fun a => (sheet_scale (piece_sheet p) a)⁻¹) fun a ha b hb => ?_
  --> a b : ℕ
  --> ⊢ |S f a b - ∑ k ∈ range (span_degree (piece_span p) + 1), S (span_taylor (span_start (piece_span p) + k)) a b * τ ^ k| ≤ entry_error p a b
  · rw [linear, ← sum_sub_distrib]
    refine (abs_sum_le_sum_abs ..).trans (sum_le_sum fun i _ => ?_)
    --> i : ℕ;  x✝ : i ∈ range (strip_length (strip_index (piece_sheet p) a b))  ⊢ (long)
    grw [← mul_sub, abs_mul, near]
  --> k : ℕ;  lt : k < span_degree (piece_span p) + 1;  a : ℕ;  ha : a < sheet_size (piece_sheet p);  b : ℕ
  --> x✝ : b < sheet_size (piece_sheet p)
  --> ⊢ ∑ k_1 ∈ range (span_degree (piece_span p) + 1), S (span_taylor (span_start (piece_span p) + k_1)) a b * (halves k_1 (span_degree (piece_span p) - k_1)).coeff k - (if a = b then (∑ c ∈ range (sheet_size (piece_sheet p)), (entry_error p a c + entry_error p c a)) / 2 else 0) * (halves 0 (span_degree (piece_span p))).coeff k = 1 a * 1 b * piece_entry p k a b
  · simp only [linear, Pi.one_apply, one_mul, piece_entry, piece_error, ite_eq_left ha,
      strip_control, span_control, h.owner _ hs k lt, Nat.add_sub_cancel_left, krawtchouk_eq,
      ite_zero_mul]
    rfl
  --> a : ℕ;  ha : a < sheet_size (piece_sheet p);  b : ℕ;  hb : b < sheet_size (piece_sheet p)
  --> ⊢ sheetValue f (piece_blend p) (piece_sheet p) a b = (sheet_scale (piece_sheet p) a)⁻¹ * (sheet_scale (piece_sheet p) b)⁻¹ * S f a b
  · simp only [S, sum_strip_blend ((h.strips _ hk a ha).2 b hb) hb]
    --> ⊢ … = … * (sheet_scale (piece_sheet p) a * sheet_scale (piece_sheet p) b * sheetValue f (piece_blend p) (piece_sheet p) a b)
    field [(h.strips _ hk a ha).1.ne', (h.strips _ hk b hb).1.ne']

/-- **The sheets are positive**, since their pieces cover them. -/
theorem hasPositiveSheets (hj : j < blend_count) : HasPositiveSheets j := fun k hk x low high => by
  --> ⊢ psd (sheet_size k) (sheetValue (sheetBasis (sheet_mode k) x) j k)
  have starts {p y} (h : piece_starts p j k y = 1) (le : y ≤ x) :
      p ∈ {p ∈ range piece_count | piece_blend p = j ∧ piece_sheet p = k ∧
        span_centre (piece_span p) - span_radius (piece_span p) ≤ x} :=
    let ⟨lt, blend, sheet, low⟩ := one_ne_zero.ite_eq_left_iff.1 h
    mem_filter.2 ⟨mem_range.2 lt, blend, sheet, low.trans le⟩
  obtain ⟨p, mem, last⟩ := exists_max_image _ id ⟨_, starts (h.first k hk j hj) low⟩
  --> p : ℕ
  --> mem : p ∈ {p ∈ range piece_count | piece_blend p = j ∧ piece_sheet p = k ∧ span_centre (piece_span p) - span_radius (piece_span p) ≤ x}
  --> last : ∀ x' ∈ {p ∈ range piece_count | piece_blend p = j ∧ piece_sheet p = k ∧ span_centre (piece_span p) - span_radius (piece_span p) ≤ x}, id x' ≤ id p
  rw [mem_filter, mem_range] at mem
  --> mem : p < piece_count ∧ …
  obtain ⟨hp, rfl, rfl, left⟩ := mem
  --> hp : p < piece_count;  hj : piece_blend p < blend_count
  --> left : span_centre (piece_span p) - span_radius (piece_span p) ≤ x;  hk : piece_sheet p < sheet_count
  --> low : x ≥ sheet_from (piece_sheet p);  high : sheet_mode (piece_sheet p) < 2 → x < π / 2
  --> starts : ∀ {p_1 : ℕ} {y : ℝ}, piece_starts p_1 (piece_blend p) (piece_sheet p) y = 1 → y ≤ x → p_1 ∈ {p_2 ∈ range piece_count | piece_blend p_2 = piece_blend p ∧ piece_sheet p_2 = piece_sheet p ∧ span_centre (piece_span p_2) - span_radius (piece_span p_2) ≤ x}
  --> last : ∀ x' ∈ {p_1 ∈ range piece_count | piece_blend p_1 = piece_blend p ∧ piece_sheet p_1 = piece_sheet p ∧ span_centre (piece_span p_1) - span_radius (piece_span p_1) ≤ x}, id x' ≤ id p
  --> ⊢ psd (sheet_size (piece_sheet p)) (sheetValue (sheetBasis (sheet_mode (piece_sheet p)) x) (piece_blend p) (piece_sheet p))
  obtain ⟨hs, pos, kind, next⟩ := one_ne_zero.ite_eq_left_iff.1 (h.pieces p hp)
  --> hs : piece_span p < span_count;  pos : 0 < span_radius (piece_span p)
  --> kind : if sheet_mode (piece_sheet p) < 2 then span_kind (piece_span p) = 0 else span_kind (piece_span p) ≠ 0
  --> next : span_kind (piece_span p) = 0 ∧ π / 2 ≤ span_centre (piece_span p) + span_radius (piece_span p) ∨ span_kind (piece_span p) = 2 ∨ piece_starts (p + 1) (piece_blend p) (piece_sheet p) (span_centre (piece_span p) + span_radius (piece_span p)) = 1
  refine h.psd_of_isInSpan hp hk hs (h.isInSpan hs pos kind left fun finite => ?_)
  --> finite : span_kind (piece_span p) < 2  ⊢ x < span_centre (piece_span p) + span_radius (piece_span p)
  obtain ⟨zero, le⟩ | two | next := next
  --> zero : span_kind (piece_span p) = 0
  --> le : π / 2 ≤ span_centre (piece_span p) + span_radius (piece_span p)
  · exact (high (by split_ifs at kind <;> omega)).trans_le le
  --> two : span_kind (piece_span p) = 2
  · omega
  --> next : piece_starts (p + 1) (piece_blend p) (piece_sheet p) (span_centre (piece_span p) + span_radius (piece_span p)) = 1
  · exact not_le.1 fun le => p.not_succ_le_self (last _ (starts next le))

end SheetFacts

end Jellium.Calculus

end Calculus.SheetFacts

section Calculus.SweepFacts

/-! # From the stages to the whole sweep

One derivation serves for a whole range of `ħ`, if its numbers are polynomials in `ħ`. Its matrices
are then polynomials too. The checker finds their coefficients from their values at a few stages,
and tests that each coefficient is positive. -/

open Finset Numerics

namespace Jellium.Calculus

open Ground

attribute [local congr] sum_below_congr

variable {leg i k m n : ℕ} {t : ℝ}

/-- Each leg starts where the last one ends. -/
theorem along_succ_zero : along (leg + 1) 0 = along leg 1 := by
  simp only [along, Numbers.mk.injEq]
  --> ⊢ number_at (leg + 1) 0 = number_at leg 1
  refine funext fun i => if_congr .rfl rfl ?_
  --> i : ℕ
  --> ⊢ ∑ k ∈ range (number_degree i + 1), 0 ^ k * (1 - 0) ^ (number_degree i - k) * (↑((number_degree i).choose k) * number_control (number_degree i * (leg + 1) + k) i) = ∑ k ∈ range (number_degree i + 1), 1 ^ k * (1 - 1) ^ (number_degree i - k) * (↑((number_degree i).choose k) * number_control (number_degree i * leg + k) i)
  rw [sum_range_succ', sum_range_succ]
  simp +contextual [Nat.sub_ne_zero_of_lt, mul_add]

theorem stage_eq_along (pos : 0 < sweep_stages) (le : m ≤ sweep_stages) :
    stage (sweep_stages * leg + m) = along leg (m / sweep_stages) := by
  have inside {leg m} (h : 0 < m) (le : m ≤ sweep_stages) :
      stage (sweep_stages * leg + m) = along leg (m / sweep_stages) := by
    rw [stage, Nat.add_sub_assoc h, Nat.mul_add_div pos, Nat.div_eq_of_lt (by omega), add_zero,
      Nat.add_sub_cancel_left]
  obtain rfl | h := m.eq_zero_or_pos
  --> le : 0 ≤ sweep_stages  ⊢ stage (sweep_stages * leg + 0) = along leg (↑0 / ↑sweep_stages)
  · cases leg
    --> ⊢ stage (sweep_stages * 0 + 0) = along 0 (↑0 / ↑sweep_stages)
    · simp [stage]
    --> ⊢ stage (sweep_stages * (n✝ + 1) + 0) = along (n✝ + 1) (↑0 / ↑sweep_stages)
    · simp [mul_add, inside pos, along_succ_zero, pos.ne']
  --> h : m > 0
  · exact inside h le

/-! ## Degrees -/

theorem hasDegree_number (i : ℕ) : HasDegree (number_degree i) fun t => (along leg t).get i := by
  dsimp only [along, number_at]
  --> ⊢ HasDegree (number_degree i) fun t => if i = 0 then 1 else ∑ k ∈ range (number_degree i + 1), t ^ k * (1 - t) ^ (number_degree i - k) * (↑((number_degree i).choose k) * number_control (number_degree i * leg + k) i)
  split_ifs
  --> h✝ : i = 0  ⊢ HasDegree (number_degree i) fun t => 1
  exacts [.const _, ⟨_, fun _ => rfl⟩]

variable {M : Type*} [AddCommGroup M] [Module ℝ M]

/-- What is constant on each leg keeps its first value. -/
theorem eq_stage_zero (F : Numbers → M) (h : ∀ leg, HasDegree 0 fun t => F (along leg t)) :
    F (along leg t) = F (stage 0) := by
  induction leg generalizing t with
  --> ⊢ F (along 0 t) = F (stage 0)
  | zero => simpa [stage] using (h 0).eq_const t
  --> ih : ∀ {t : ℝ}, F (along leg t) = F (stage 0)  ⊢ F (along (leg + 1) t) = F (stage 0)
  | succ leg ih => rw [(h _).eq_const, along_succ_zero, ih]

theorem hasDegree_weights (k : ℕ) (c : ℕ → M) : HasDegree (kernel_degree k) fun t =>
    ∑ i ∈ range (kernel_length k), (along leg t).weights k i • c i :=
  .sum fun _ hi => ((hasDegree_number _).mono (number_degree_le hi)).smul (d' := 0) (.const _)

theorem hasDegree_profile (p : ℕ) :
    HasDegree (profile_grade p 4) fun t => (along leg t).profile p := by
  induction p using Nat.strong_induction_on with | _ p ih =>
  --> ih : ∀ m < p, HasDegree (profile_grade m 4) fun t => (along leg t).profile m
  simp only [Numbers.profile.eq_1 _ p, profile_grade.eq_1 p, Nat.reduceEqDiff, ite_false]
  split_ifs
  --> h✝ : p = 0  ⊢ HasDegree 0 fun t => 1
  · exact .const _
  --> h✝¹ : ¬p = 0;  h✝ : profile_leaf p = 1 ∨ p ≤ profile_left p ∨ p ≤ profile_right p
  --> ⊢ HasDegree (kernel_degree (profile_left p)) fun t => (jet (shape_up (profile_right p)) (shape_down (profile_right p))) ((along leg t).kernel (profile_left p))
  · exact (hasDegree_weights _ _).map ((jet _ _).restrictScalars ℝ)
  --> h✝¹ : ¬p = 0;  h✝ : ¬(profile_leaf p = 1 ∨ p ≤ profile_left p ∨ p ≤ profile_right p)
  --> ⊢ HasDegree (profile_grade (profile_left p) 4 + profile_grade (profile_right p) 4) fun t => (along leg t).profile (profile_left p) * (along leg t).profile (profile_right p)
  · exact (ih _ (by omega)).smul (ih _ (by omega))

theorem HasDegree.summand {f : ℝ → M} (h : HasDegree m f) (fits : summand_fits i m n = 1) :
    HasDegree n fun t => (along leg t).value (scalar_node (summand_scalar i)) • f t := by
  have atom (x) : HasDegree (atom_degree x) fun t =>
      (along leg t).atom (atom_kind x) (atom_name x) (atom_jet x) := by
    simp only [atom_degree, Numbers.atom]
    --> ⊢ HasDegree (if atom_kind x = 0 then number_degree (atom_jet x) else kernel_degree (atom_name x)) fun t => if atom_kind x = 0 then (along leg t).get (atom_jet x) else origin (atom_jet x) (kernel_seed (atom_name x)) (kernel_low (atom_name x)) (kernel_length (atom_name x)) ((along leg t).weights (atom_name x))
    split_ifs
    --> h✝ : atom_kind x = 0
    --> ⊢ HasDegree (number_degree (atom_jet x)) fun t => (along leg t).get (atom_jet x)
    exacts [hasDegree_number _, hasDegree_weights _ _]
  simp only [Numbers.value, evalNode, sum_smul]
  --> ⊢ HasDegree n fun t => ∑ i_1 ∈ range (node_size (Ranked (scalar_node (summand_scalar i)) 0)), evalTerm (fun x => (along leg t).atom (atom_kind x) (atom_name x) (atom_jet x)) (Ranked (scalar_node (summand_scalar i)) 0) i_1 • f t
  exact .sum fun k hk => (((const (d := 0) _).smul (.prod fun _ => atom _)).smul h).mono
    ((zero_add (M := ℕ) _).symm ▸ one_ne_zero.ite_eq_left_iff.1 fits k hk)

/-! ## Positivity -/

theorem IsPositiveWith.of_sum {K : ℕ → Kernel} {L : ℕ → ℕ → Kernel} {w : ℕ → ℝ}
    (h : ∀ k < n, 0 ≤ w k ∧ IsPositiveWith (L k) m)
    (eq : matrix_kind m ≤ 2 → ∀ a < matrix_size m, ∀ b < matrix_size m, ∀ t < 2,
      K (entry_index m a b t) = ∑ k ∈ range n, (w k : ℂ) • L k (entry_index m a b t)) :
    IsPositiveWith K m := by
  have split (kind : matrix_kind m ≤ 2) {E : Type} [NormedAddCommGroup E] [NormedSpace ℝ E]
      (F : Kernel →ₗ[ℂ] Obs E ℂ) (x u v) :
      form (matrix_size m) (fun a b t => F (K (entry_index m a b t)) x) u v = ∑ k ∈ range n,
        w k * form (matrix_size m) (fun a b t => F (L k (entry_index m a b t)) x) u v :=
    (form_congr (fun a ha b hb t ht => by simp [eq kind a ha b hb t ht]) (fun _ _ => rfl)
      fun _ _ => rfl).trans (form_sum ..).symm
  simp only [← mem_range (n := n)] at h
  --> h : ∀ k ∈ range n, 0 ≤ w k ∧ IsPositiveWith (L k) m
  refine ⟨fun kind r u => le_of_le_of_eq ?_ (split kind.le .id r u u).symm,
    fun kind N ν _ x u => ?_⟩
  --> kind : matrix_kind m < 2;  r : Point 2;  u : ℕ → ℂ
  --> ⊢ 0 ≤ ∑ k ∈ range n, w k * form (matrix_size m) (fun a b t => (LinearMap.id (L k (entry_index m a b t))) r) u u
  · exact sum_nonneg fun k hk => mul_nonneg (h k hk).1 ((h k hk).2.pointwise kind r u)
  --> kind : matrix_kind m = 2;  N : ℕ;  ν : Measure (Point 2);  x✝ : IsFiniteMeasure ν;  x : Config 2 N
  --> u : Charge N → ℕ → ℂ
  --> ⊢ 0 ≤ ∑ i, ∑ j, form (matrix_size m) (fun a b t => ((bond ν i j) (K (entry_index m a b t))) x) (u i) (u j)
  · simp only [split kind.le, sum_comm (t := range n), ← mul_sum]
    --> ⊢ 0 ≤ ∑ i ∈ range n, w i * ∑ i_1, ∑ i_2, form (matrix_size m) (fun a b t => ((bond ν i_1 i_2) (L i (entry_index m a b t))) x) (u i_1) (u i_2)
    exact sum_nonneg fun k hk => mul_nonneg (h k hk).1 ((h k hk).2.wave kind N ν x u)

/-- The assertions about the sweep. -/
structure SweepFacts : Prop where
  counts : 0 < sweep_legs ∧ 0 < sweep_stages ∧ sweep_degree * sweep_legs < blend_count
  degrees : ∀ m < matrix_count, 2 < matrix_kind m ∨ ∀ a < matrix_size m, ∀ b < matrix_size m,
    ∀ t < 2, entry_degree_fits (entry_index m a b t) = 1
  blends : ∀ leg < sweep_legs, ∀ k < sweep_degree + 1, blend_isolates leg k = 1

namespace SweepFacts

variable (h : SweepFacts) (hl : leg < sweep_legs)
include h hl

/-- A polynomial is a positive combination of its blends. -/
theorem exists_weights (ht : t ∈ Set.Icc 0 1) : ∃ w : ℕ → ℝ, (∀ k < sweep_degree + 1, 0 ≤ w k) ∧
    ∀ F : Numbers → M, HasDegree sweep_degree (fun t => F (along leg t)) → F (along leg t) =
      ∑ k ∈ range (sweep_degree + 1), w k • letI j := sweep_degree * leg + k
        ∑ l ∈ range (blend_length j), blend_weight j l • F (stage (blend_stage j l)) := by
  choose place pos others using fun k hk => one_ne_zero.ite_eq_left_iff.1 (h.blends leg hl k hk)
  --> place : ∀ k < sweep_degree + 1, ∀ l < blend_length (sweep_degree * leg + k), blend_stage (sweep_degree * leg + k) l = sweep_stages * leg + blend_place leg (sweep_degree * leg + k) l
  --> pos : ∀ k < sweep_degree + 1, 0 < blend_moment leg (sweep_degree * leg + k) k
  --> others : ∀ k < sweep_degree + 1, ∀ n < sweep_degree + 1, n = k ∨ blend_moment leg (sweep_degree * leg + k) n = 0
  have stages := h.counts.2.1
  --> stages : 0 < sweep_stages
  refine ⟨fun k => t ^ k * (1 - t) ^ (sweep_degree - k) /
    (blend_moment leg (sweep_degree * leg + k) k / sweep_stages ^ sweep_degree),
    fun k hk => by positivity [pos k hk, ht.1, sub_nonneg.2 ht.2], fun F ⟨c, eq⟩ => ?_⟩
  --> F : Numbers → M;  x✝ : HasDegree sweep_degree fun t => F (along leg t);  c : ℕ → M
  --> eq : ∀ (t : ℝ), (fun t => F (along leg t)) t = ∑ k ∈ range (sweep_degree + 1), (t ^ k * (1 - t) ^ (sweep_degree - k)) • c k
  --> ⊢ F (along leg t) = ∑ k ∈ range (sweep_degree + 1), (fun k => t ^ k * (1 - t) ^ (sweep_degree - k) / (blend_moment leg (sweep_degree * leg + k) k / ↑sweep_stages ^ sweep_degree)) k • …
  refine (eq t).trans (sum_below_congr rfl fun k hk => ?_)
  --> k : ℕ;  hk : k < sweep_degree + 1  ⊢ (t ^ k * (1 - t) ^ (sweep_degree - k)) • c k = …
  specialize place k hk
  --> place : ∀ l < blend_length (sweep_degree * leg + k), blend_stage (sweep_degree * leg + k) l = sweep_stages * leg + blend_place leg (sweep_degree * leg + k) l
  specialize pos k hk
  --> pos : 0 < blend_moment leg (sweep_degree * leg + k) k
  specialize others k hk
  --> others : ∀ n < sweep_degree + 1, n = k ∨ blend_moment leg (sweep_degree * leg + k) n = 0
  dsimp only at eq ⊢
  --> eq : ∀ (t : ℝ), F (along leg t) = ∑ k ∈ range (sweep_degree + 1), (t ^ k * (1 - t) ^ (sweep_degree - k)) • c k
  --> ⊢ (t ^ k * (1 - t) ^ (sweep_degree - k)) • c k = (t ^ k * (1 - t) ^ (sweep_degree - k) / (blend_moment leg (sweep_degree * leg + k) k / ↑sweep_stages ^ sweep_degree)) • ∑ l ∈ range (blend_length (sweep_degree * leg + k)), blend_weight (sweep_degree * leg + k) l • F (stage (blend_stage (sweep_degree * leg + k) l))
  generalize sweep_degree * leg + k = j at place pos others
  --> j : ℕ;  place : ∀ l < blend_length j, blend_stage j l = sweep_stages * leg + blend_place leg j l
  --> pos : 0 < blend_moment leg j k;  others : ∀ n < sweep_degree + 1, n = k ∨ blend_moment leg j n = 0
  --> ⊢ … = (… / (blend_moment leg j k / ↑sweep_stages ^ sweep_degree)) • ∑ l ∈ range (blend_length j), blend_weight j l • F (stage (blend_stage j l))
  have moments : ∑ l ∈ range (blend_length j), blend_weight j l • F (stage (blend_stage j l)) =
      ∑ n ∈ range (sweep_degree + 1),
        (blend_moment leg j n / sweep_stages ^ sweep_degree) • c n := by
    have le (l) : blend_place leg j l ≤ sweep_stages := min_le_right ..
    simp +contextual only [place, stage_eq_along stages (le _), eq, smul_sum, smul_smul,
      blend_moment, sum_div, sum_smul]
    refine sum_comm.trans (sum_below_congr rfl fun n hn => sum_congr rfl fun l _ => ?_)
    --> n : ℕ;  hn : n < sweep_degree + 1;  l : ℕ;  x✝ : l ∈ range (blend_length j)
    --> ⊢ (blend_weight j l * ((↑(blend_place leg j l) / ↑sweep_stages) ^ n * (1 - ↑(blend_place leg j l) / ↑sweep_stages) ^ (sweep_degree - n))) • c n = (blend_weight j l * ↑(blend_place leg j l ^ n * (sweep_stages - blend_place leg j l) ^ (sweep_degree - n)) / ↑sweep_stages ^ sweep_degree) • c n
    rw [one_sub_div (by positivity), div_pow, div_pow, div_mul_div_comm,
      pow_mul_pow_sub _ (by omega), mul_div_assoc']
    --> ⊢ (blend_weight j l * (↑(blend_place leg j l) ^ n * (↑sweep_stages - ↑(blend_place leg j l)) ^ (sweep_degree - n)) / ↑sweep_stages ^ sweep_degree) • c n = …
    push_cast [le]
    --> ⊢ … = (blend_weight j l * (↑(blend_place leg j l) ^ n * (↑sweep_stages - ↑(blend_place leg j l)) ^ (sweep_degree - n)) / ↑sweep_stages ^ sweep_degree) • c n
    rfl
  rw [moments, sum_eq_single_of_mem k (mem_range.2 hk) fun n hn ne => by
    --> n : ℕ;  hn : n ∈ range (sweep_degree + 1);  ne : n ≠ k
    --> ⊢ (blend_moment leg j n / ↑sweep_stages ^ sweep_degree) • c n = 0
    rw [(others n (mem_range.1 hn)).resolve_left ne, zero_div, zero_smul], smul_smul,
    div_mul_cancel₀ _ (by positivity)]

/-- **A matrix is positive throughout the sweep if its blends are.** -/
theorem isPositiveWith (ht : t ∈ Set.Icc 0 1) (hm : m < matrix_count)
    (positive : ∀ j < blend_count, IsPositiveWith (blendEntry j) m) :
    IsPositiveWith (along leg t).entry m := by
  obtain ⟨w, pos, eq⟩ := h.exists_weights (M := Kernel) hl ht
  --> w : ℕ → ℝ;  pos : ∀ k < sweep_degree + 1, 0 ≤ w k
  --> eq : ∀ (F : Numbers → Kernel), (HasDegree sweep_degree fun t => F (along leg t)) → F (along leg t) = ∑ k ∈ range (sweep_degree + 1), w k • ∑ l ∈ range (blend_length (sweep_degree * leg + k)), blend_weight (sweep_degree * leg + k) l • F (stage (blend_stage (sweep_degree * leg + k) l))
  refine .of_sum (fun k hk => ⟨pos k hk, positive (sweep_degree * leg + k) ?_⟩)
    fun kind a ha b hb v hv => eq (·.entry _) (.sum fun i hi => (hasDegree_profile _).summand ?_)
  --> k : ℕ;  hk : k < sweep_degree + 1  ⊢ sweep_degree * leg + k < blend_count
  · linarith [h.counts.2.2, Nat.mul_le_mul_left sweep_degree (Nat.add_one_le_of_lt hl)]
  --> kind : matrix_kind m ≤ 2;  a : ℕ;  ha : a < matrix_size m;  b : ℕ;  hb : b < matrix_size m;  v : ℕ
  --> hv : v < 2;  i : ℕ;  hi : i < entry_length (entry_index m a b v)
  --> ⊢ summand_fits (entry_start (entry_index m a b v) + i) (profile_grade (summand_profile (entry_start (entry_index m a b v) + i)) 4) sweep_degree = 1
  · exact one_ne_zero.ite_eq_left_iff.1
      ((h.degrees m hm).resolve_left kind.not_gt a ha b hb v hv) i hi

end SweepFacts

/-- The lemmas of the derivation are true throughout the sweep. -/
def LemmasHold : Prop := ∀ leg < sweep_legs, ∀ t ∈ Set.Icc 0 1, (along leg t).ProvesLemmas

theorem LemmasHold.of_none (h : lemma_count = 0) : LemmasHold := fun _ _ _ _ _ _ => by omega

end Jellium.Calculus

end Calculus.SweepFacts

section Calculus.GasFacts

/-! # The lower bound

The derivation is about a gas with a softened interaction, in units in which that is `1 / r` beyond
a distance of about one. At the start of the sweep it bounds the energy. Later it may give the
kinetic energy more weight, and we integrate that in small steps. Finally we return to bohr and
hartree, and to the Coulomb interaction. -/

open Numerics Real

namespace Jellium.Calculus

open Ground

/-- The assertions about the gas, and all those on which they rest. -/
structure GasFacts : Prop where
  rules : RuleFacts
  sheets : SheetFacts
  sweep : SweepFacts
  fixed : number_degree 1 = 0 ∧ number_degree 2 = 0 ∧ kernel_degree 1 = 0 ∧ 0 < number_at 0 0 1 ∧
    0 < number_at 0 0 2
  positive : ∀ n < gas_last + 1, 0 < gas_coupling n ∧ 0 < gas_value n 3
  order : (∀ n < gas_last, gas_coupling (n + 1) < gas_coupling n) ∧ gas_value 0 1 ≤ 1

/-- The softened interaction. -/
noncomputable def softCoulomb : Obs (Point 2) ℝ :=
  potential (kernel_length 1) ((along 0 0).weights 1)

namespace GasFacts

variable (h : GasFacts) (lemmas : LemmasHold) {e : Fin 2 → Point 2} {n : ℕ}
include h

theorem exists_along (hn : n < gas_last + 1) : ∃ leg < sweep_legs, ∃ t ∈ Set.Icc 0 1,
    ∀ i, (along leg t).get (gas_number i) = gas_value n i := by
  have pos : 0 < max gas_steps 1 := by omega
  have := Nat.lt_mul_div_succ (n - 1) pos
  --> this : n - 1 < max gas_steps 1 * ((n - 1) / max gas_steps 1 + 1)
  have := Nat.mul_pos pos h.sweep.counts.1
  --> this : 0 < max gas_steps 1 * sweep_legs
  have : gas_last ≤ _ := Nat.mul_le_mul_right sweep_legs (le_max_left gas_steps 1)
  --> this : gas_last ≤ max gas_steps 1 * sweep_legs
  exact ⟨(n - 1) / max gas_steps 1, Nat.div_lt_of_lt_mul (by omega), _,
    unitInterval.div_mem (Nat.cast_nonneg _) (Nat.cast_nonneg (max gas_steps 1))
      (Nat.cast_le.2 (show n - max gas_steps 1 * ((n - 1) / max gas_steps 1) ≤ _ by grind only)),
    fun _ => rfl⟩

include lemmas

/-- What the derivation proves after `n` steps. -/
theorem certified (density : number_at 0 0 1 = 2 * π / cellVolume e) (hn : n < gas_last + 1) :
    IsSoft softCoulomb ∧ Certified e softCoulomb (gas_coupling n) (gas_value n 1)
      (gas_value n 2 / gas_value n 3 ^ 2) := by
  obtain ⟨leg, hl, t, ht, value⟩ := h.exists_along hn
  --> leg : ℕ;  hl : leg < sweep_legs;  t : ℝ;  ht : t ∈ Set.Icc 0 1
  --> value : ∀ (i : ℕ), (along leg t).get (gas_number i) = gas_value n i
  obtain ⟨one, two, kernel, pos, spare⟩ := h.fixed
  --> one : number_degree 1 = 0;  two : number_degree 2 = 0;  kernel : kernel_degree 1 = 0
  --> pos : 0 < number_at 0 0 1;  spare : 0 < number_at 0 0 2
  obtain ⟨coupling, planck⟩ := h.positive n hn
  --> coupling : 0 < gas_coupling n;  planck : 0 < gas_value n 3
  have gas : (along leg t).Describe e softCoulomb (gas_coupling n) := {
    volume_pos := (div_pos_iff_of_pos_left two_pi_pos).1 (density ▸ pos)
    density := (number_at_of_fixed one ..).trans density
    interaction := congrArg (height + Obs.re ·) <| sum_below_congr rfl fun i hi => by
      --> i : ℕ;  hi : i < kernel_length 1
      --> ⊢ ↑((along 0 0).weights 1 i) • mode 2 (1 + i) = ↑((along leg t).weights 1 i) • mode 2 (1 + i)
      congr 2
      --> ⊢ (along 0 0).weights 1 i = (along leg t).weights 1 i
      exact (number_at_of_fixed (Nat.le_zero.1 (kernel ▸ number_degree_le hi)) leg t).symm
    coupling := by rw [Numbers.planck, value, value, gas_coupling]; /-> ⊢ gas_value n 0 = gas_value n 3 ^ 2 * (gas_value n 0 / gas_value n 3 ^ 2) -/ field
    coupling_pos := coupling
    planck_pos := planck.trans_eq (value 3).symm
    spare_pos := spare.trans_eq (number_at_of_fixed two ..).symm }
  simp only [← value]
  --> ⊢ IsSoft softCoulomb ∧ Certified e softCoulomb (gas_coupling n) ((along leg t).get (gas_number 1)) ((along leg t).get (gas_number 2) / (along leg t).get (gas_number 3) ^ 2)
  refine h.rules.certified gas fun _ M eq => ⟨fun m hm => ?_, eq ▸ lemmas leg hl t ht⟩
  --> x✝ : Sample e softCoulomb (gas_coupling n);  M : Model x✝;  eq : M.num = along leg t;  m : ℕ
  --> hm : m < matrix_count  ⊢ (matrix_kind m < 2 → M.IsLocal m) ∧ (matrix_kind m = 2 → M.IsWave m)
  exact h.sheets.matrices.isLocal_isWave hm <| eq ▸ h.sweep.isPositiveWith hl ht hm fun j hj =>
    h.sheets.matrices.isPositiveWith hm hj (h.sheets.hasPositiveSheets hj)

/-- **Integration over the coupling.** -/
theorem gasAtLeast (density : number_at 0 0 1 = 2 * π / cellVolume e) (hn : n < gas_last + 1) :
    GasAtLeast e softCoulomb (gas_coupling n) (gas_bound n) := by
  induction n with (have now := (h.certified lemmas density hn).2; rw [gas_bound])
  --> hn : 0 < gas_last + 1
  --> now : Certified e softCoulomb (gas_coupling 0) (gas_value 0 1) (gas_value 0 2 / gas_value 0 3 ^ 2)
  --> ⊢ GasAtLeast e softCoulomb (gas_coupling 0) (if 0 = 0 then gas_value 0 2 / gas_value 0 3 ^ 2 else ((gas_coupling (0 - 1) - gas_coupling 0) * (gas_value 0 2 / gas_value 0 3 ^ 2) + (max (gas_value 0 1) 1 - 1) * gas_coupling 0 * gas_bound (0 - 1)) / (max (gas_value 0 1) 1 * gas_coupling (0 - 1) - gas_coupling 0))
  | zero => exact (now.of_weight_le h.order.2).gasAtLeast
  | succ n ih =>
    --> ih : n < gas_last + 1 → GasAtLeast e softCoulomb (gas_coupling n) (gas_bound n)
    --> hn : n + 1 < gas_last + 1
    --> now : Certified e softCoulomb (gas_coupling (n + 1)) (gas_value (n + 1) 1) (gas_value (n + 1) 2 / gas_value (n + 1) 3 ^ 2)
    --> ⊢ GasAtLeast e softCoulomb (gas_coupling (n + 1)) (if n + 1 = 0 then gas_value (n + 1) 2 / gas_value (n + 1) 3 ^ 2 else ((gas_coupling (n + 1 - 1) - gas_coupling (n + 1)) * (gas_value (n + 1) 2 / gas_value (n + 1) 3 ^ 2) + (max (gas_value (n + 1) 1) 1 - 1) * gas_coupling (n + 1) * gas_bound (n + 1 - 1)) / (max (gas_value (n + 1) 1) 1 * gas_coupling (n + 1 - 1) - gas_coupling (n + 1)))
    have falls := h.order.1 n (by omega)
    --> falls : gas_coupling (n + 1) < gas_coupling n
    have pos := (h.positive _ hn).1
    --> pos : 0 < gas_coupling (n + 1)
    have weight := le_max_right (gas_value (n + 1) 1) 1
    --> weight : 1 ≤ max (gas_value (n + 1) 1) 1
    refine (ih (by omega)).step (now.of_weight_le (le_max_left _ 1)) pos.le falls weight ?_
    --> ⊢ ((max (gas_value (n + 1) 1) 1 * gas_coupling n - gas_coupling (n + 1)) * if n + 1 = 0 then … else …) ≤ (gas_coupling n - gas_coupling (n + 1)) * (gas_value (n + 1) 2 / gas_value (n + 1) 3 ^ 2) + (max (gas_value (n + 1) 1) 1 - 1) * gas_coupling (n + 1) * gas_bound n
    rw [ite_eq_right n.succ_ne_zero, Nat.add_sub_cancel, mul_div_cancel₀ _ (by nlinarith)]

/-- **The lower bound**, for any cell in the plane and any spins. -/
theorem energyAtLeast (he : 0 < cellVolume e) (up : ℕ → ℕ) {a : ℝ}
    (le : gas_height (cellVolume e) ≤ gas_coupling gas_last) (lt : a < gas_energy (cellVolume e)) :
    EnergyAtLeast e up a := by
  have pos := h.fixed.2.2.2.1
  --> pos : 0 < number_at 0 0 1
  have density : number_at 0 0 1 = 2 * π / cellVolume ((gas_height (cellVolume e))⁻¹ • e) := by
    rw [cellVolume_smul, inv_pow, gas_height, sq_sqrt (by positivity)]
    --> ⊢ number_at 0 0 1 = 2 * π / ((cellVolume e * number_at 0 0 1 / (2 * π))⁻¹ * cellVolume e)
    field
  exact energyAtLeast_of_potential (h.gasAtLeast lemmas density (lt_add_one _))
    (h.certified lemmas density (lt_add_one _)).1 (kernel_from_eq_one.1 h.rules.kernels.2.2.2).2.2.2
    he (sqrt_pos.2 (by positivity)) le up (density ▸ lt)

end GasFacts

end Jellium.Calculus

end Calculus.GasFacts

/-! # The bounds for our system -/

open Jellium Numerics

theorem cell_volume_eq : cell_volume = cellVolume edge := by
  rw [cellVolume, Matrix.det_fin_two]
  rfl

theorem main : Facts → Claim (-0.024748146) := by
  rintro ⟨nodes1, nodes2, nodes3, rules1, rules2, rules3, rules4, profiles1, profiles2, matrices1,
    matrices2, matrices3, matrices4, matrices5, sheets1, sheets2, sheets3, sheets4, sheets5, sweep1,
    sweep2, sweep3, gas1, gas2, gas3, positive, coupling, lower, noLemmas, -⟩
  --> nodes1 : ∀ j < ledger_symmetries, ∀ a < 8, ∀ b < a, root_image (ledger_symmetry j) a ≠ root_image (ledger_symmetry j) b
  --> nodes2 : ∀ k < identity_count - 1, ∀ p < node_size (identity_node (k + 1)), ledger_sound (k + 1) p = 1
  --> nodes3 : ∀ p < node_size (identity_node 0), ledger_sound 0 p = 1
  --> rules1 : kernel_from 0 0 = 1 ∧ kernel_length 0 = 1 ∧ kernel_start 0 = 0 ∧ kernel_from 1 1 = 1
  --> rules2 : ∀ s < step_count, step_level s ≤ 5 ∧ step_node s = Conclusion s
  --> rules3 : gas_soft step_count = 1
  --> rules4 : identity_node 0 = Minus Excess (Plus (Given step_count (gas_step 2) 0 0) (Rim 0 rim_count))
  --> profiles1 : ∀ p < profile_count, p = 0 ∨ if profile_leaf p = 1 then shape_fits (profile_right p) (profile_left p) = 1 else profile_left p < p ∧ profile_right p < p
  --> profiles2 : ∀ p < profile_count, ∀ shelf < 2, ∀ s < shelf_stages shelf p, ∀ j < shelf_width shelf p, shelf_search shelf (shelf_place shelf s p j) 0 profile_count = p
  --> matrices1 : ∀ m < matrix_count, 2 < matrix_kind m ∨ ∀ v < 2 * matrix_kind m, matrix_sheet m + v < sheet_count ∧ sheet_matrix (matrix_sheet m + v) = m ∧ sheet_mode (matrix_sheet m + v) + 2 = 2 * matrix_kind m + v
  --> matrices2 : ∀ h < sheet_count, if sheet_mode h < 2 then sheet_from h ≤ 0 else 4 ≤ sheet_mode h ∨ sheet_from h + sheet_from (h + 2) ≤ 0
  --> matrices3 : ∀ m < matrix_count, 2 < matrix_kind m ∨ ∀ a < matrix_size m, ∀ b < matrix_size m, ∀ t < 2, Entry m a b t = Summands (entry_start (entry_index m a b t)) (entry_length (entry_index m a b t)) ∧ ∀ i < entry_length (entry_index m a b t), entry_fits m a b t (summand_profile (entry_start (entry_index m a b t) + i)) = 1
  --> matrices4 : ∀ m < matrix_count, ∀ j < blend_count, matrix_kind m ≠ 0 ∨ psd (matrix_size m) fun a b => entry_constant j (entry_index m a b 0)
  --> matrices5 : ∀ h < sheet_count, ∀ a < sheet_size h, ∀ b < sheet_size h, ∀ t < 2, ∀ i < entry_length (entry_index (sheet_matrix h) a b t), series_fits (summand_profile (entry_start (entry_index (sheet_matrix h) a b t) + i)) (sheet_mode h) (sheet_order h a + sheet_order h b) = 1
  --> sheets1 : ∀ s < span_count, ∀ k < span_degree s + 1, span_owner (span_start s + k) = s
  --> sheets2 : ∀ h < sheet_count, ∀ a < sheet_size h, 0 < sheet_scale h a ∧ ∀ b < sheet_size h, strip_fits h a b = 1
  --> sheets3 : ∀ h < sheet_count, ∀ j < blend_count, piece_starts (sheet_piece h j) j h (sheet_from h) = 1
  --> sheets4 : ∀ p < piece_count, piece_fits p = 1
  --> sheets5 : ∀ p < piece_count, ∀ k < span_degree (piece_span p) + 1, psd (sheet_size (piece_sheet p)) fun a b => piece_entry p k a b
  --> sweep1 : 0 < sweep_legs ∧ 0 < sweep_stages ∧ sweep_degree * sweep_legs < blend_count
  --> sweep2 : ∀ m < matrix_count, 2 < matrix_kind m ∨ ∀ a < matrix_size m, ∀ b < matrix_size m, ∀ t < 2, entry_degree_fits (entry_index m a b t) = 1
  --> sweep3 : ∀ leg < sweep_legs, ∀ k < sweep_degree + 1, blend_isolates leg k = 1
  --> gas1 : number_degree 1 = 0 ∧ number_degree 2 = 0 ∧ kernel_degree 1 = 0 ∧ 0 < number_at 0 0 1 ∧ 0 < number_at 0 0 2
  --> gas2 : ∀ n < gas_last + 1, 0 < gas_coupling n ∧ 0 < gas_value n 3
  --> gas3 : (∀ n < gas_last, gas_coupling (n + 1) < gas_coupling n) ∧ gas_value 0 1 ≤ 1
  --> positive : 0 < cell_volume;  coupling : gas_height cell_volume ≤ gas_coupling gas_last
  --> lower : -24748146e-9 < gas_energy cell_volume;  noLemmas : lemma_count = 0
  rw [cell_volume_eq] at positive coupling lower
  --> positive : 0 < cellVolume edge;  coupling : gas_height (cellVolume edge) ≤ gas_coupling gas_last
  --> lower : -24748146e-9 < gas_energy (cellVolume edge)
  · have gas : Calculus.GasFacts := ⟨⟨⟨nodes1, nodes2, nodes3⟩, rules1, rules2, rules3, rules4⟩,
      ⟨⟨⟨profiles1, profiles2⟩, matrices1, matrices2, matrices3, matrices4, matrices5⟩,
        sheets1, sheets2, sheets3, sheets4, sheets5⟩,
      ⟨sweep1, sweep2, sweep3⟩, gas1, gas2, gas3⟩
    exact gas.energyAtLeast (.of_none noLemmas) positive (· / 2) coupling lower
```
